# Twisting hydrogen peroxide: a lower bound proved in Lean

## Problem

I want a rigorous lower bound on the ground-state energy of hydrogen peroxide, H₂O₂, at each of four geometries. The twist about the O–O bond, the dihedral angle H–O–O–H, takes the values 0, 60, 120 and 180 degrees. The O–O bond stays 2.745 bohr long, the O–H bonds 1.817 bohr, and the O–O–H angles stay at 100 degrees. The Hamiltonian is the nonrelativistic Coulomb one, with fixed point nuclei, and the energy includes their repulsion. The quantity to bound is the mean of the four ground-state energies. Its known value, an estimate, is -151.559 hartree.

## Result

The exact value is at least -1187.2. That is below the reference value by 680% of that value's size.

## The claim in Lean 4

```lean
import Mathlib

open MeasureTheory

abbrev Space := EuclideanSpace ℝ (Fin 3)

/-- The Coulomb energy of electrons at `x`, among nuclei given as (charge, position). -/
noncomputable def potential {N : ℕ} (nuclei : List (ℝ × Space)) (x : Fin N → Space) : ℝ :=
  ∑ i, ((∑ j ∈ Finset.Iio i, 1 / ‖x i - x j‖) - (nuclei.map fun n => n.1 / ‖x i - n.2‖).sum)

noncomputable def kinetic {N : ℕ} (ψ : (Fin N → Space) → ℝ) (x : Fin N → Space) : ℝ :=
  ∑ i, ∑ k, fderiv ℝ ψ x (Pi.single i (EuclideanSpace.single k 1)) ^ 2 / 2

/-- Every state of `N` electrons, of which the first `up` have spin up, has energy at least `E`. -/
def EnergyAtLeast (N up : ℕ) (nuclei : List (ℝ × Space)) (E : ℝ) : Prop :=
  ∀ ψ : (Fin N → Space) → ℝ, ContDiff ℝ (⊤ : ℕ∞) ψ → HasCompactSupport ψ →
    (∀ i j : Fin N, i ≠ j → (i.val < up ↔ j.val < up) → ∀ x, ψ (x ∘ Equiv.swap i j) = -ψ x) →
    E * ∫ x, ψ x ^ 2 ≤ ∫ x, (kinetic ψ x + potential nuclei x * ψ x ^ 2)

/-- The Coulomb repulsion of the nuclei, with each pair counted once. -/
noncomputable def nuclearRepulsion : List (ℝ × Space) → ℝ
  | [] => 0
  | n :: rest => (rest.map fun m => n.1 * m.1 / ‖n.2 - m.2‖).sum + nuclearRepulsion rest

/-- The electrons' energy plus the nuclei's repulsion is at least `E` in every state. -/
def TotalEnergyAtLeast (N up : ℕ) (nuclei : List (ℝ × Space)) (E : ℝ) : Prop :=
  EnergyAtLeast N up nuclei (E - nuclearRepulsion nuclei)

/-- The nuclei at each geometry of the scan. -/
noncomputable def geometries : Fin 4 → List (ℝ × Space) :=
  ![
    -- 0 degrees
    [(8, !₂[0, 1.3723, 0]), (1, !₂[0, 1.6879, 1.7899]), (8, !₂[0, -1.3723, 0]),
      (1, !₂[0, -1.6879, 1.7899])],
    -- 60 degrees
    [(8, !₂[0, 1.3723, 0]), (1, !₂[0.8949, 1.6879, 1.5501]), (8, !₂[0, -1.3723, 0]),
      (1, !₂[-0.8949, -1.6879, 1.5501])],
    -- 120 degrees
    [(8, !₂[0, 1.3723, 0]), (1, !₂[1.5501, 1.6879, 0.8949]), (8, !₂[0, -1.3723, 0]),
      (1, !₂[-1.5501, -1.6879, 0.8949])],
    -- 180 degrees
    [(8, !₂[0, 1.3723, 0]), (1, !₂[1.7899, 1.6879, 0]), (8, !₂[0, -1.3723, 0]),
      (1, !₂[-1.7899, -1.6879, 0])]]

def Claim (bound : ℝ) : Prop :=
  ∃ e : Fin 4 → ℝ, (∀ k, TotalEnergyAtLeast 18 9 (geometries k) (e k)) ∧ bound ≤ (∑ k, e k) / 4
```

No numerical facts are assumed, so `Facts` below is just `True`.

## Proof

Comments that start with `-->` or `/->` are Lean's own output: what is new in the first goal and its hypotheses before the next tactic, apart from very long entries. In them, … is a subterm that hasn't changed since that goal or hypothesis was last shown.

```lean
open MeasureTheory


lemma norm_sq_shift (z : Space) (m : Fin 3) (t : ℝ) :
    ‖z + t • (EuclideanSpace.single m (1:ℝ))‖ ^ 2 = ‖z‖ ^ 2 + 2 * t * z m + t ^ 2 := by
  rw [EuclideanSpace.norm_sq_eq, EuclideanSpace.norm_sq_eq]
  --> ⊢ ∑ i, ‖(z + t • EuclideanSpace.single m 1).ofLp i‖ ^ 2 = ∑ i, ‖z.ofLp i‖ ^ 2 + 2 * t * z.ofLp m + t ^ 2
  fin_cases m <;> simp [Fin.sum_univ_three, Real.norm_eq_abs, sq_abs] <;> ring

lemma hasLineDerivAt_f (R y : Space) (δ lam : ℝ) (hδ : 0 < δ) (k m : Fin 3) :
    HasLineDerivAt ℝ (fun y : Space => lam * (y - R) k / Real.sqrt (‖y - R‖ ^ 2 + δ ^ 2))
      (lam * ((if k = m then 1 else 0) / Real.sqrt (‖y - R‖ ^ 2 + δ ^ 2)
        - (y - R) k * (y - R) m / Real.sqrt (‖y - R‖ ^ 2 + δ ^ 2) ^ 3)) y
      (EuclideanSpace.single m (1:ℝ)) := by
  unfold HasLineDerivAt
  --> ⊢ HasDerivAt (fun t => … (y + t • EuclideanSpace.single m 1)) … 0
  set z := y - R with hz
  --> ⊢ HasDerivAt … (lam * ((if k = m then 1 else 0) / √(‖z‖ ^ 2 + δ ^ 2) - z.ofLp k * z.ofLp m / √(‖z‖ ^ 2 + δ ^ 2) ^ 3)) 0
  have hq : ∀ t : ℝ, (y + t • EuclideanSpace.single m (1:ℝ) - R) = z + t • EuclideanSpace.single m (1:ℝ) := by
    intro t; rw [hz]; /-> t : ℝ  ⊢ y + t • EuclideanSpace.single m 1 - R = y - R + t • EuclideanSpace.single m 1 -/ abel
  have hcoord : ∀ t : ℝ, (z + t • EuclideanSpace.single m (1:ℝ)) k = z k + t * (if k = m then 1 else 0) := by
    intro t; /-> t : ℝ -/ simp [PiLp.single_apply]
  have hs : ∀ t : ℝ, ‖z + t • EuclideanSpace.single m (1:ℝ)‖ ^ 2 + δ ^ 2 = (‖z‖ ^ 2 + δ ^ 2) + 2 * z m * t + t ^ 2 := by
    intro t; rw [norm_sq_shift]; /-> t : ℝ  ⊢ ‖z‖ ^ 2 + 2 * t * z.ofLp m + t ^ 2 + δ ^ 2 = ‖z‖ ^ 2 + δ ^ 2 + 2 * z.ofLp m * t + t ^ 2 -/ ring
  have hpos : 0 < Real.sqrt (‖z‖ ^ 2 + δ ^ 2) := Real.sqrt_pos.mpr (by positivity)
  have hD : HasDerivAt (fun t : ℝ => Real.sqrt ((‖z‖ ^ 2 + δ ^ 2) + 2 * z m * t + t ^ 2))
      (z m / Real.sqrt (‖z‖ ^ 2 + δ ^ 2)) 0 := by
    have h1 := (((hasDerivAt_id' (0:ℝ)).const_mul (2 * z m)).const_add (‖z‖ ^ 2 + δ ^ 2)).add (hasDerivAt_pow 2 (0:ℝ))
    --> h1 : HasDerivAt ((fun x => ‖z‖ ^ 2 + δ ^ 2 + 2 * z.ofLp m * x) + fun x => x ^ 2) (2 * z.ofLp m * 1 + ↑2 * 0 ^ (2 - 1)) 0
    have h2 := h1.sqrt (ne_of_gt (by simp; /-> ⊢ 0 < ‖z‖ ^ 2 + δ ^ 2 -/ positivity))
    --> h2 : HasDerivAt (fun y => √(((fun x => ‖z‖ ^ 2 + δ ^ 2 + 2 * z.ofLp m * x) + fun x => x ^ 2) y)) ((2 * z.ofLp m * 1 + ↑2 * 0 ^ (2 - 1)) / (2 * √(((fun x => ‖z‖ ^ 2 + δ ^ 2 + 2 * z.ofLp m * x) + fun x => x ^ 2) 0))) 0
    refine h2.congr_deriv ?_
    --> ⊢ (2 * z.ofLp m * 1 + ↑2 * 0 ^ (2 - 1)) / (2 * √(((fun x => ‖z‖ ^ 2 + δ ^ 2 + 2 * z.ofLp m * x) + fun x => x ^ 2) 0)) = z.ofLp m / √(‖z‖ ^ 2 + δ ^ 2)
    have : Real.sqrt (‖z‖ ^ 2 + δ ^ 2) ≠ 0 := hpos.ne'
    simp
    --> ⊢ 2 * z.ofLp m / (2 * √(‖z‖ ^ 2 + δ ^ 2)) = z.ofLp m / √(‖z‖ ^ 2 + δ ^ 2)
    try field_simp
    try ring
  have hN : HasDerivAt (fun t : ℝ => lam * (z k + t * (if k = m then 1 else 0)))
      (lam * (if k = m then 1 else 0)) 0 := by
    have := (((hasDerivAt_id' (0:ℝ)).mul_const (if k = m then (1:ℝ) else 0)).const_add (z k)).const_mul lam
    --> this : HasDerivAt (fun y => lam * (z.ofLp k + y * if k = m then 1 else 0)) (lam * (1 * if k = m then 1 else 0)) 0
    exact this.congr_deriv (by ring)
  have hquot := hN.div hD (ne_of_gt (by simpa using hpos))
  --> hquot : HasDerivAt ((fun t => lam * (z.ofLp k + t * if k = m then 1 else 0)) / fun t => √(‖z‖ ^ 2 + δ ^ 2 + 2 * z.ofLp m * t + t ^ 2)) (((lam * if k = m then 1 else 0) * √(‖z‖ ^ 2 + δ ^ 2 + 2 * z.ofLp m * 0 + 0 ^ 2) - lam * (z.ofLp k + 0 * if k = m then 1 else 0) * (z.ofLp m / √(‖z‖ ^ 2 + δ ^ 2))) / √(‖z‖ ^ 2 + δ ^ 2 + 2 * z.ofLp m * 0 + 0 ^ 2) ^ 2) 0
  have H1 : HasDerivAt (fun t : ℝ => lam * (z k + t * (if k = m then 1 else 0)) / Real.sqrt ((‖z‖ ^ 2 + δ ^ 2) + 2 * z m * t + t ^ 2))
      (lam * ((if k = m then 1 else 0) / Real.sqrt (‖z‖ ^ 2 + δ ^ 2) - z k * z m / Real.sqrt (‖z‖ ^ 2 + δ ^ 2) ^ 3)) 0 := by
    refine hquot.congr_deriv ?_
    --> ⊢ ((lam * if k = m then 1 else 0) * √(‖z‖ ^ 2 + δ ^ 2 + 2 * z.ofLp m * 0 + 0 ^ 2) - lam * (z.ofLp k + 0 * if k = m then 1 else 0) * (z.ofLp m / √(‖z‖ ^ 2 + δ ^ 2))) / √(‖z‖ ^ 2 + δ ^ 2 + 2 * z.ofLp m * 0 + 0 ^ 2) ^ 2 = lam * …
    simp
    --> ⊢ ((if k = m then lam * √(‖z‖ ^ 2 + δ ^ 2) else 0) - lam * z.ofLp k * (z.ofLp m / √(‖z‖ ^ 2 + δ ^ 2))) / √(‖z‖ ^ 2 + δ ^ 2) ^ 2 = …
    have : Real.sqrt (‖z‖ ^ 2 + δ ^ 2) ≠ 0 := hpos.ne'
    have hsq : Real.sqrt (‖z‖ ^ 2 + δ ^ 2) ^ 2 = ‖z‖ ^ 2 + δ ^ 2 := Real.sq_sqrt (by positivity)
    by_cases hkm : k = m
    --> hkm : k = m
    · subst hkm
      --> hq : ∀ (t : ℝ), y + t • EuclideanSpace.single k 1 - R = z + t • EuclideanSpace.single k 1
      --> hcoord : ∀ (t : ℝ), (z + t • EuclideanSpace.single k 1).ofLp k = z.ofLp k + t * if k = k then 1 else 0
      --> hs : ∀ (t : ℝ), ‖z + t • EuclideanSpace.single k 1‖ ^ 2 + δ ^ 2 = ‖z‖ ^ 2 + δ ^ 2 + 2 * z.ofLp k * t + t ^ 2
      --> hD : HasDerivAt (fun t => √(‖z‖ ^ 2 + δ ^ 2 + 2 * z.ofLp k * t + t ^ 2)) (z.ofLp k / √(‖z‖ ^ 2 + δ ^ 2)) 0
      --> hN : HasDerivAt (fun t => lam * (z.ofLp k + t * if k = k then 1 else 0)) (lam * if k = k then 1 else 0) 0
      --> hquot : HasDerivAt ((fun t => lam * (z.ofLp k + t * if k = k then 1 else 0)) / fun t => √(‖z‖ ^ 2 + δ ^ 2 + 2 * z.ofLp k * t + t ^ 2)) (((lam * if k = k then 1 else 0) * √(‖z‖ ^ 2 + δ ^ 2 + 2 * z.ofLp k * 0 + 0 ^ 2) - lam * (z.ofLp k + 0 * if k = k then 1 else 0) * (z.ofLp k / √(‖z‖ ^ 2 + δ ^ 2))) / √(‖z‖ ^ 2 + δ ^ 2 + 2 * z.ofLp k * 0 + 0 ^ 2) ^ 2) 0
      --> ⊢ ((if k = k then lam * √(‖z‖ ^ 2 + δ ^ 2) else 0) - lam * z.ofLp k * (z.ofLp k / √(‖z‖ ^ 2 + δ ^ 2))) / √(‖z‖ ^ 2 + δ ^ 2) ^ 2 = lam * ((if k = k then 1 else 0) / √(‖z‖ ^ 2 + δ ^ 2) - z.ofLp k * z.ofLp k / √(‖z‖ ^ 2 + δ ^ 2) ^ 3)
      simp only [if_true, add_zero, mul_zero, mul_one]
      --> ⊢ (lam * √(‖z‖ ^ 2 + δ ^ 2) - …) / √(‖z‖ ^ 2 + δ ^ 2) ^ 2 = lam * (1 / √(‖z‖ ^ 2 + δ ^ 2) - …)
      rw [← hsq]; field_simp; try ring
    --> hkm : ¬k = m
    · simp [hkm]
      --> ⊢ -(lam * z.ofLp k * (z.ofLp m / √(‖z‖ ^ 2 + δ ^ 2))) / √(‖z‖ ^ 2 + δ ^ 2) ^ 2 = -(lam * (z.ofLp k * z.ofLp m / √(‖z‖ ^ 2 + δ ^ 2) ^ 3))
      field_simp
      try ring
  refine H1.congr_of_eventuallyEq (Filter.Eventually.of_forall fun t => ?_)
  --> t : ℝ
  --> ⊢ … t = (fun t => lam * (z.ofLp k + t * if k = m then 1 else 0) / √(‖z‖ ^ 2 + δ ^ 2 + 2 * z.ofLp m * t + t ^ 2)) t
  show lam * ((y + t • EuclideanSpace.single m (1:ℝ)) - R) k / Real.sqrt (‖(y + t • EuclideanSpace.single m (1:ℝ)) - R‖ ^ 2 + δ ^ 2) = _
  --> ⊢ lam * (y + t • EuclideanSpace.single m 1 - R).ofLp k / √(‖y + t • EuclideanSpace.single m 1 - R‖ ^ 2 + δ ^ 2) = …
  rw [hq t, hs t, hcoord t]

variable {N : ℕ}

noncomputable def sD (R y : Space) (δ : ℝ) : ℝ := Real.sqrt (‖y - R‖ ^ 2 + δ ^ 2)
noncomputable def valD (lam δ : ℝ) (R : Space) (k m : Fin 3) (y : Space) : ℝ :=
  lam * ((if k = m then 1 else 0) / sD R y δ - (y - R) k * (y - R) m / sD R y δ ^ 3)
noncomputable def Fk (lam δ : ℝ) (R : Space) (k : Fin 3) (y : Space) : ℝ :=
  lam * (y - R) k / sD R y δ

lemma sD_pos (R y : Space) {δ : ℝ} (hδ : 0 < δ) : 0 < sD R y δ :=
  Real.sqrt_pos.mpr (by positivity)

lemma Fk_differentiableAt (lam δ : ℝ) (R : Space) (k : Fin 3) (y : Space) (hδ : 0 < δ) :
    DifferentiableAt ℝ (Fk lam δ R k) y := by
  unfold Fk sD
  --> ⊢ DifferentiableAt ℝ (fun y => lam * (y - R).ofLp k / √(‖y - R‖ ^ 2 + δ ^ 2)) y
  have hs : Real.sqrt (‖y - R‖ ^ 2 + δ ^ 2) ≠ 0 := (Real.sqrt_pos.mpr (by positivity)).ne'
  have hp : DifferentiableAt ℝ (fun y : Space => (y - R) k) y :=
    ((EuclideanSpace.proj k : Space →L[ℝ] ℝ).differentiableAt).comp y (differentiableAt_id.sub_const R)
  have h1 : DifferentiableAt ℝ (fun y : Space => ‖y - R‖ ^ 2 + δ ^ 2) y :=
    ((differentiableAt_id.sub_const R).norm_sq ℝ).add_const _
  have h2 : DifferentiableAt ℝ (fun y : Space => Real.sqrt (‖y - R‖ ^ 2 + δ ^ 2)) y :=
    h1.sqrt (ne_of_gt (Real.sqrt_pos.mp (by positivity)) |> fun h => by positivity)
  exact (hp.const_mul lam).mul (h2.inv hs)

lemma hasLineDerivAt_Fk (lam δ : ℝ) (R : Space) (k m : Fin 3) (hδ : 0 < δ) (i : Fin N) (x : Fin N → Space) :
    HasLineDerivAt ℝ (fun x : Fin N → Space => Fk lam δ R k (x i))
      (valD lam δ R k m (x i)) x (Pi.single i (EuclideanSpace.single m (1:ℝ))) := by
  unfold HasLineDerivAt
  --> ⊢ HasDerivAt (fun t => (fun x => Fk lam δ R k (x i)) (x + t • Pi.single i (EuclideanSpace.single m 1))) (valD lam δ R k m (x i)) 0
  have h := hasLineDerivAt_f R (x i) δ lam hδ k m
  --> h : HasLineDerivAt ℝ (fun y => lam * (y - R).ofLp k / √(‖y - R‖ ^ 2 + δ ^ 2)) (lam * ((if k = m then 1 else 0) / √(‖x i - R‖ ^ 2 + δ ^ 2) - (x i - R).ofLp k * (x i - R).ofLp m / √(‖x i - R‖ ^ 2 + δ ^ 2) ^ 3)) (x i) (EuclideanSpace.single m 1)
  unfold HasLineDerivAt at h
  --> h : HasDerivAt (fun t => … (x i + t • EuclideanSpace.single m 1)) … 0
  refine h.congr_of_eventuallyEq (Filter.Eventually.of_forall fun t => ?_)
  --> t : ℝ
  --> ⊢ … t = (fun t => (fun y => lam * (y - R).ofLp k / √(‖y - R‖ ^ 2 + δ ^ 2)) (x i + t • EuclideanSpace.single m 1)) t
  simp [Fk, sD, valD]

lemma fderiv_Fk (lam δ : ℝ) (R : Space) (k m : Fin 3) (hδ : 0 < δ) (i : Fin N) (x : Fin N → Space) :
    fderiv ℝ (fun x : Fin N → Space => Fk lam δ R k (x i)) x (Pi.single i (EuclideanSpace.single m (1:ℝ)))
      = valD lam δ R k m (x i) := by
  have hd : DifferentiableAt ℝ (fun x : Fin N → Space => Fk lam δ R k (x i)) x := by
    exact (Fk_differentiableAt lam δ R k (x i) hδ).comp x ((ContinuousLinearMap.proj i : (Fin N → Space) →L[ℝ] Space).differentiableAt)
  rw [← hd.lineDeriv_eq_fderiv, (hasLineDerivAt_Fk lam δ R k m hδ i x).lineDeriv]

lemma sum_valD (lam δ : ℝ) (R y : Space) :
    ∑ k : Fin 3, valD lam δ R k k y = lam * (3 / sD R y δ - ‖y - R‖ ^ 2 / sD R y δ ^ 3) := by
  have h := EuclideanSpace.norm_sq_eq (y - R)
  --> h : ‖y - R‖ ^ 2 = ∑ i, ‖(y - R).ofLp i‖ ^ 2
  simp only [valD, Fin.sum_univ_three, if_true, Real.norm_eq_abs, sq_abs] at h ⊢
  --> h : ‖y - R‖ ^ 2 = (y - R).ofLp 0 ^ 2 + (y - R).ofLp 1 ^ 2 + (y - R).ofLp 2 ^ 2
  --> ⊢ lam * (1 / sD R y δ - (y - R).ofLp 0 * (y - R).ofLp 0 / sD R y δ ^ 3) + lam * (1 / sD R y δ - (y - R).ofLp 1 * (y - R).ofLp 1 / sD R y δ ^ 3) + lam * (1 / sD R y δ - (y - R).ofLp 2 * (y - R).ofLp 2 / sD R y δ ^ 3) = …
  simp only [h]
  --> ⊢ … = lam * (3 / sD R y δ - ((y - R).ofLp 0 ^ 2 + (y - R).ofLp 1 ^ 2 + (y - R).ofLp 2 ^ 2) / sD R y δ ^ 3)
  ring

lemma sum_Fk_sq (lam δ : ℝ) (R y : Space) :
    ∑ k : Fin 3, Fk lam δ R k y ^ 2 = lam ^ 2 * ‖y - R‖ ^ 2 / sD R y δ ^ 2 := by
  have h := EuclideanSpace.norm_sq_eq (y - R)
  --> h : ‖y - R‖ ^ 2 = ∑ i, ‖(y - R).ofLp i‖ ^ 2
  simp only [Fk, Fin.sum_univ_three, Real.norm_eq_abs, sq_abs] at h ⊢
  --> h : ‖y - R‖ ^ 2 = (y - R).ofLp 0 ^ 2 + (y - R).ofLp 1 ^ 2 + (y - R).ofLp 2 ^ 2
  --> ⊢ (lam * (y - R).ofLp 0 / sD R y δ) ^ 2 + (lam * (y - R).ofLp 1 / sD R y δ) ^ 2 + (lam * (y - R).ofLp 2 / sD R y δ) ^ 2 = …
  rw [h]
  --> ⊢ … = lam ^ 2 * ((y - R).ofLp 0 ^ 2 + (y - R).ofLp 1 ^ 2 + (y - R).ofLp 2 ^ 2) / sD R y δ ^ 2
  ring


lemma cont_Fk (lam δ : ℝ) (R : Space) (k : Fin 3) (hδ : 0 < δ) : Continuous (fun y : Space => Fk lam δ R k y) := by
  exact continuous_iff_continuousAt.2 fun y => (Fk_differentiableAt lam δ R k y hδ).continuousAt

lemma cont_valD (lam δ : ℝ) (R : Space) (k m : Fin 3) (hδ : 0 < δ) : Continuous (fun y : Space => valD lam δ R k m y) := by
  refine continuous_iff_continuousAt.2 fun y => ?_
  --> y : Space  ⊢ ContinuousAt (fun y => valD lam δ R k m y) y
  unfold valD sD
  --> ⊢ ContinuousAt (fun y => lam * ((if k = m then 1 else 0) / √(‖y - R‖ ^ 2 + δ ^ 2) - (y - R).ofLp k * (y - R).ofLp m / √(‖y - R‖ ^ 2 + δ ^ 2) ^ 3)) y
  have hs : Real.sqrt (‖y - R‖ ^ 2 + δ ^ 2) ≠ 0 := (Real.sqrt_pos.mpr (by positivity)).ne'
  have hp : ∀ j : Fin 3, Continuous (fun y : Space => (y - R) j) := fun j =>
    ((EuclideanSpace.proj j : Space →L[ℝ] ℝ).continuous).comp (continuous_id.sub continuous_const)
  have hsc : Continuous (fun y : Space => Real.sqrt (‖y - R‖ ^ 2 + δ ^ 2)) :=
    Real.continuous_sqrt.comp (((continuous_norm.comp (continuous_id.sub continuous_const)).pow 2).add continuous_const)
  have hsne : ∀ y : Space, Real.sqrt (‖y - R‖ ^ 2 + δ ^ 2) ≠ 0 := fun y => (Real.sqrt_pos.mpr (by positivity)).ne'
  apply ContinuousAt.mul continuousAt_const
  --> ⊢ ContinuousAt (fun y => … - …) y
  apply ContinuousAt.sub
  --> ⊢ ContinuousAt (fun y => (if k = m then 1 else 0) / √(‖y - R‖ ^ 2 + δ ^ 2)) y
  · apply ContinuousAt.div continuousAt_const (hsc.continuousAt) (hsne y)
  --> ⊢ ContinuousAt (fun y => (y - R).ofLp k * (y - R).ofLp m / √(‖y - R‖ ^ 2 + δ ^ 2) ^ 3) y
  · apply ContinuousAt.div (((hp k).mul (hp m)).continuousAt) ((hsc.pow 3).continuousAt) (pow_ne_zero _ (hsne y))

lemma deriv_sq_apply {N : ℕ} {ψ : (Fin N → Space) → ℝ} (hψ : Differentiable ℝ ψ) (x : Fin N → Space) (v : Fin N → Space) :
    fderiv ℝ (fun x => ψ x ^ 2) x v = 2 * ψ x * fderiv ℝ ψ x v := by
  rw [((hψ x).hasFDerivAt.pow 2).fderiv]
  --> ⊢ ((2 • ψ x ^ (2 - 1)) • fderiv ℝ ψ x) v = 2 * ψ x * (fderiv ℝ ψ x) v
  simp
  try ring

lemma ibp_term {N : ℕ} (ψ : (Fin N → Space) → ℝ) (hψ : ContDiff ℝ (⊤ : ℕ∞) ψ) (hψc : HasCompactSupport ψ)
    (i : Fin N) (R : Space) (lam δ : ℝ) (hδ : 0 < δ) (k : Fin 3) :
    ∫ x, Fk lam δ R k (x i) * fderiv ℝ (fun x => ψ x ^ 2) x (Pi.single i (EuclideanSpace.single k (1:ℝ)))
      = - ∫ x, valD lam δ R k k (x i) * ψ x ^ 2 := by
  have hsmooth : ContDiff ℝ (⊤ : ℕ∞) (fun x => ψ x ^ 2) := hψ.pow 2
  have hdiff : Differentiable ℝ ψ := hψ.differentiable (by simp)
  have hcs2 : HasCompactSupport (fun x => ψ x ^ 2) := hψc.comp_left (g := fun t : ℝ => t ^ 2) (by simp)
  have hcsD : HasCompactSupport (fun x => fderiv ℝ (fun x => ψ x ^ 2) x (Pi.single i (EuclideanSpace.single k (1:ℝ)))) :=
    HasCompactSupport.fderiv_apply ℝ hcs2 _
  have hcontD : Continuous (fun x => fderiv ℝ (fun x => ψ x ^ 2) x (Pi.single i (EuclideanSpace.single k (1:ℝ)))) :=
    ((hsmooth.continuous_fderiv (by simp)).clm_apply continuous_const)
  have hcontF : Continuous (fun x : Fin N → Space => Fk lam δ R k (x i)) :=
    (cont_Fk lam δ R k hδ).comp ((continuous_apply i))
  have hcontV : Continuous (fun x : Fin N → Space => valD lam δ R k k (x i)) :=
    (cont_valD lam δ R k k hδ).comp ((continuous_apply i))
  have hcsF : HasCompactSupport (fun x : Fin N → Space => ψ x ^ 2) := hcs2
  have h := integral_mul_fderiv_eq_neg_fderiv_mul_of_integrable (μ := volume)
    (f := fun x : Fin N → Space => Fk lam δ R k (x i)) (g := fun x => ψ x ^ 2)
    (v := Pi.single i (EuclideanSpace.single k (1:ℝ)))
    ?_ ?_ ?_ ?_ ?_
  --> h : ∫ (x : Fin N → Space), Fk lam δ R k (x i) * (fderiv ℝ (fun x => ψ x ^ 2) x) (Pi.single i (EuclideanSpace.single k 1)) = -∫ (x : Fin N → Space), (fderiv ℝ (fun x => Fk lam δ R k (x i)) x) (Pi.single i (EuclideanSpace.single k 1)) * ψ x ^ 2
  · simp only [fderiv_Fk lam δ R k k hδ] at h
    --> h : … = -∫ (x : Fin N → Space), valD lam δ R k k (x i) * ψ x ^ 2
    exact h
  --> ⊢ Integrable (fun x => (fderiv ℝ (fun x => Fk lam δ R k (x i)) x) … * ψ x ^ 2) volume
  · -- integrable fderiv f * g
    have : (fun x : Fin N → Space => fderiv ℝ (fun x : Fin N → Space => Fk lam δ R k (x i)) x (Pi.single i (EuclideanSpace.single k (1:ℝ))) * ψ x ^ 2)
        = fun x => valD lam δ R k k (x i) * ψ x ^ 2 := by
      funext x; /-> x : Fin N → Space  ⊢ … = valD lam δ R k k (x i) * ψ x ^ 2 -/ rw [fderiv_Fk lam δ R k k hδ]
    rw [this]
    --> ⊢ Integrable (fun x => valD lam δ R k k (x i) * ψ x ^ 2) volume
    exact (hcontV.mul (hsmooth.continuous)).integrable_of_hasCompactSupport (hcs2.mul_left)
  --> ⊢ Integrable (fun x => …) volume
  · apply Continuous.integrable_of_hasCompactSupport
    --> ⊢ Continuous fun x => …
    · exact hcontF.mul hcontD
    --> ⊢ HasCompactSupport fun x => …
    · exact hcsD.mul_left
  --> ⊢ Integrable (fun x => Fk lam δ R k (x i) * ψ x ^ 2) volume
  · apply Continuous.integrable_of_hasCompactSupport
    --> ⊢ Continuous fun x => Fk lam δ R k (x i) * ψ x ^ 2
    · exact hcontF.mul (hsmooth.continuous)
    --> ⊢ HasCompactSupport fun x => Fk lam δ R k (x i) * ψ x ^ 2
    · exact hcs2.mul_left
  --> ⊢ ∀ x ∈ tsupport fun x => ψ x ^ 2, DifferentiableAt ℝ (fun x => Fk lam δ R k (x i)) x
  · intro x _
    --> x : Fin N → Space;  a✝ : x ∈ tsupport fun x => ψ x ^ 2
    exact Fk_differentiableAt lam δ R k (x i) hδ |>.comp x ((ContinuousLinearMap.proj i : (Fin N → Space) →L[ℝ] Space).differentiableAt)
  --> ⊢ ∀ x ∈ tsupport fun x => Fk lam δ R k (x i), DifferentiableAt ℝ (fun x => ψ x ^ 2) x
  · intro x _
    --> x : Fin N → Space;  a✝ : x ∈ tsupport fun x => Fk lam δ R k (x i)
    exact (hsmooth.differentiable (by simp)) x


lemma H_delta {N : ℕ} (ψ : (Fin N → Space) → ℝ) (hψ : ContDiff ℝ (⊤ : ℕ∞) ψ) (hψc : HasCompactSupport ψ)
    (i : Fin N) (R : Space) (lam δ : ℝ) (hδ : 0 < δ) :
    ∫ x, ψ x ^ 2 * ((∑ k : Fin 3, valD lam δ R k k (x i)) - ∑ k : Fin 3, Fk lam δ R k (x i) ^ 2) / 2
      ≤ ∫ x, (∑ k : Fin 3, (fderiv ℝ ψ x (Pi.single i (EuclideanSpace.single k (1:ℝ))))^2 / 2) := by
  have hsmooth : ContDiff ℝ (⊤ : ℕ∞) (fun x => ψ x ^ 2) := hψ.pow 2
  have hdiff : Differentiable ℝ ψ := hψ.differentiable (by simp)
  have hcs2 : HasCompactSupport (fun x => ψ x ^ 2) := hψc.comp_left (g := fun t : ℝ => t ^ 2) (by simp)
  have ha_cont : ∀ k : Fin 3, Continuous (fun x => fderiv ℝ ψ x (Pi.single i (EuclideanSpace.single k (1:ℝ)))) :=
    fun k => ((hψ.continuous_fderiv (by simp)).clm_apply continuous_const)
  have ha_cs : ∀ k : Fin 3, HasCompactSupport (fun x => fderiv ℝ ψ x (Pi.single i (EuclideanSpace.single k (1:ℝ)))) :=
    fun k => HasCompactSupport.fderiv_apply ℝ hψc _
  have hD_cont : ∀ k : Fin 3, Continuous (fun x => fderiv ℝ (fun x => ψ x ^ 2) x (Pi.single i (EuclideanSpace.single k (1:ℝ)))) :=
    fun k => ((hsmooth.continuous_fderiv (by simp)).clm_apply continuous_const)
  have hD_cs : ∀ k : Fin 3, HasCompactSupport (fun x => fderiv ℝ (fun x => ψ x ^ 2) x (Pi.single i (EuclideanSpace.single k (1:ℝ)))) :=
    fun k => HasCompactSupport.fderiv_apply ℝ hcs2 _
  have hF_cont : ∀ k : Fin 3, Continuous (fun x : Fin N → Space => Fk lam δ R k (x i)) :=
    fun k => (cont_Fk lam δ R k hδ).comp ((continuous_apply i))
  have hV_cont : ∀ k : Fin 3, Continuous (fun x : Fin N → Space => valD lam δ R k k (x i)) :=
    fun k => (cont_valD lam δ R k k hδ).comp ((continuous_apply i))
  have hsq_cont : Continuous (fun x : Fin N → Space => ψ x ^ 2) := hsmooth.continuous
  -- pointwise identity
  have key : ∀ x : Fin N → Space,
      ∑ k : Fin 3, (fderiv ℝ ψ x (Pi.single i (EuclideanSpace.single k (1:ℝ))))^2
        + ∑ k : Fin 3, Fk lam δ R k (x i) * fderiv ℝ (fun x => ψ x ^ 2) x (Pi.single i (EuclideanSpace.single k (1:ℝ)))
        + ψ x ^ 2 * ∑ k : Fin 3, Fk lam δ R k (x i) ^ 2
      = ∑ k : Fin 3, (fderiv ℝ ψ x (Pi.single i (EuclideanSpace.single k (1:ℝ)))
          + ψ x * Fk lam δ R k (x i)) ^ 2 := by
    intro x
    --> x : Fin N → Space
    rw [Finset.mul_sum, ← Finset.sum_add_distrib, ← Finset.sum_add_distrib]
    --> ⊢ ∑ x_1, ((fderiv ℝ ψ x) (Pi.single i (EuclideanSpace.single x_1 1)) ^ 2 + Fk lam δ R x_1 (x i) * (fderiv ℝ (fun x => ψ x ^ 2) x) (Pi.single i (EuclideanSpace.single x_1 1)) + ψ x ^ 2 * Fk lam δ R x_1 (x i) ^ 2) = …
    apply Finset.sum_congr rfl
    --> ⊢ ∀ x_1 ∈ Finset.univ, … + ψ x ^ 2 * Fk lam δ R x_1 (x i) ^ 2 = ((fderiv ℝ ψ x) (Pi.single i (EuclideanSpace.single x_1 1)) + ψ x * Fk lam δ R x_1 (x i)) ^ 2
    intro k _
    --> k : Fin 3;  a✝ : k ∈ Finset.univ
    --> ⊢ (fderiv ℝ ψ x) (Pi.single i (EuclideanSpace.single k 1)) ^ 2 + Fk lam δ R k (x i) * (fderiv ℝ (fun x => ψ x ^ 2) x) (Pi.single i (EuclideanSpace.single k 1)) + ψ x ^ 2 * Fk lam δ R k (x i) ^ 2 = ((fderiv ℝ ψ x) (Pi.single i (EuclideanSpace.single k 1)) + ψ x * Fk lam δ R k (x i)) ^ 2
    rw [deriv_sq_apply hdiff x]
    --> ⊢ … + Fk lam δ R k (x i) * (2 * ψ x * …) + ψ x ^ 2 * Fk lam δ R k (x i) ^ 2 = ((fderiv ℝ ψ x) (Pi.single i (EuclideanSpace.single k 1)) + ψ x * Fk lam δ R k (x i)) ^ 2
    ring
  have hnonneg : 0 ≤ ∫ x : Fin N → Space, (∑ k : Fin 3, (fderiv ℝ ψ x (Pi.single i (EuclideanSpace.single k (1:ℝ))))^2
        + ∑ k : Fin 3, Fk lam δ R k (x i) * fderiv ℝ (fun x => ψ x ^ 2) x (Pi.single i (EuclideanSpace.single k (1:ℝ)))
        + ψ x ^ 2 * ∑ k : Fin 3, Fk lam δ R k (x i) ^ 2) := by
    apply integral_nonneg
    --> ⊢ 0 ≤ fun x => …
    intro x
    --> x : Fin N → Space  ⊢ 0 x ≤ (fun x => …) x
    dsimp only
    --> ⊢ 0 x ≤ ∑ k, (fderiv ℝ ψ x) (Pi.single i (EuclideanSpace.single k 1)) ^ 2 + ∑ k, Fk lam δ R k (x i) * (fderiv ℝ (fun x => ψ x ^ 2) x) (Pi.single i (EuclideanSpace.single k 1)) + ψ x ^ 2 * ∑ k, Fk lam δ R k (x i) ^ 2
    rw [key x]
    --> ⊢ 0 x ≤ ∑ k, ((fderiv ℝ ψ x) (Pi.single i (EuclideanSpace.single k 1)) + ψ x * Fk lam δ R k (x i)) ^ 2
    exact Finset.sum_nonneg fun k _ => sq_nonneg _
  -- integrability
  have hI1 : Integrable (fun x : Fin N → Space => ∑ k : Fin 3, (fderiv ℝ ψ x (Pi.single i (EuclideanSpace.single k (1:ℝ))))^2) := by
    apply integrable_finset_sum
    --> ⊢ ∀ i_1 ∈ Finset.univ, Integrable (fun a => (fderiv ℝ ψ a) (Pi.single i (EuclideanSpace.single i_1 1)) ^ 2) volume
    intro k _
    --> k : Fin 3;  a✝ : k ∈ Finset.univ
    --> ⊢ Integrable (fun a => (fderiv ℝ ψ a) (Pi.single i (EuclideanSpace.single k 1)) ^ 2) volume
    apply Continuous.integrable_of_hasCompactSupport
    --> ⊢ Continuous fun a => (fderiv ℝ ψ a) (Pi.single i (EuclideanSpace.single k 1)) ^ 2
    · exact (ha_cont k).pow 2
    --> ⊢ HasCompactSupport fun a => (fderiv ℝ ψ a) (Pi.single i (EuclideanSpace.single k 1)) ^ 2
    · exact (ha_cs k).comp_left (g := fun t : ℝ => t ^ 2) (by simp)
  have hI2 : Integrable (fun x : Fin N → Space => ∑ k : Fin 3, Fk lam δ R k (x i) * fderiv ℝ (fun x => ψ x ^ 2) x (Pi.single i (EuclideanSpace.single k (1:ℝ)))) := by
    apply integrable_finset_sum
    --> ⊢ ∀ i_1 ∈ Finset.univ, Integrable (fun a => Fk lam δ R i_1 (a i) * (fderiv ℝ (fun x => ψ x ^ 2) a) (Pi.single i (EuclideanSpace.single i_1 1))) volume
    intro k _
    --> k : Fin 3;  a✝ : k ∈ Finset.univ
    --> ⊢ Integrable (fun a => Fk lam δ R k (a i) * (fderiv ℝ (fun x => ψ x ^ 2) a) (Pi.single i (EuclideanSpace.single k 1))) volume
    apply Continuous.integrable_of_hasCompactSupport
    --> ⊢ Continuous fun a => …
    · exact (hF_cont k).mul (hD_cont k)
    --> ⊢ HasCompactSupport fun a => …
    · exact (hD_cs k).mul_left
  have hI3 : Integrable (fun x : Fin N → Space => ψ x ^ 2 * ∑ k : Fin 3, Fk lam δ R k (x i) ^ 2) := by
    apply Continuous.integrable_of_hasCompactSupport
    --> ⊢ Continuous fun x => ψ x ^ 2 * ∑ k, Fk lam δ R k (x i) ^ 2
    · exact hsq_cont.mul (continuous_finset_sum _ fun k _ => ((hF_cont k).pow 2))
    --> ⊢ HasCompactSupport fun x => ψ x ^ 2 * ∑ k, Fk lam δ R k (x i) ^ 2
    · exact hcs2.mul_right
  have e2 : ∫ x : Fin N → Space, ((∑ k : Fin 3, (fderiv ℝ ψ x (Pi.single i (EuclideanSpace.single k (1:ℝ))))^2
        + ∑ k : Fin 3, Fk lam δ R k (x i) * fderiv ℝ (fun x => ψ x ^ 2) x (Pi.single i (EuclideanSpace.single k (1:ℝ))))
        + ψ x ^ 2 * ∑ k : Fin 3, Fk lam δ R k (x i) ^ 2)
      = (∫ x : Fin N → Space, (∑ k : Fin 3, (fderiv ℝ ψ x (Pi.single i (EuclideanSpace.single k (1:ℝ))))^2
        + ∑ k : Fin 3, Fk lam δ R k (x i) * fderiv ℝ (fun x => ψ x ^ 2) x (Pi.single i (EuclideanSpace.single k (1:ℝ)))))
        + ∫ x : Fin N → Space, ψ x ^ 2 * ∑ k : Fin 3, Fk lam δ R k (x i) ^ 2 :=
    integral_add (hI1.add hI2) hI3
  have e1 : ∫ x : Fin N → Space, (∑ k : Fin 3, (fderiv ℝ ψ x (Pi.single i (EuclideanSpace.single k (1:ℝ))))^2
        + ∑ k : Fin 3, Fk lam δ R k (x i) * fderiv ℝ (fun x => ψ x ^ 2) x (Pi.single i (EuclideanSpace.single k (1:ℝ))))
      = (∫ x : Fin N → Space, ∑ k : Fin 3, (fderiv ℝ ψ x (Pi.single i (EuclideanSpace.single k (1:ℝ))))^2)
        + ∫ x : Fin N → Space, ∑ k : Fin 3, Fk lam δ R k (x i) * fderiv ℝ (fun x => ψ x ^ 2) x (Pi.single i (EuclideanSpace.single k (1:ℝ))) :=
    integral_add hI1 hI2
  have hsplit : ∫ x : Fin N → Space, (∑ k : Fin 3, (fderiv ℝ ψ x (Pi.single i (EuclideanSpace.single k (1:ℝ))))^2
        + ∑ k : Fin 3, Fk lam δ R k (x i) * fderiv ℝ (fun x => ψ x ^ 2) x (Pi.single i (EuclideanSpace.single k (1:ℝ)))
        + ψ x ^ 2 * ∑ k : Fin 3, Fk lam δ R k (x i) ^ 2)
      = (∫ x : Fin N → Space, ∑ k : Fin 3, (fderiv ℝ ψ x (Pi.single i (EuclideanSpace.single k (1:ℝ))))^2)
        + (∫ x : Fin N → Space, ∑ k : Fin 3, Fk lam δ R k (x i) * fderiv ℝ (fun x => ψ x ^ 2) x (Pi.single i (EuclideanSpace.single k (1:ℝ))))
        + ∫ x : Fin N → Space, ψ x ^ 2 * ∑ k : Fin 3, Fk lam δ R k (x i) ^ 2 := by
    rw [e2, e1]
  have hIBP : ∫ x : Fin N → Space, ∑ k : Fin 3, Fk lam δ R k (x i) * fderiv ℝ (fun x => ψ x ^ 2) x (Pi.single i (EuclideanSpace.single k (1:ℝ)))
      = - ∫ x : Fin N → Space, ∑ k : Fin 3, valD lam δ R k k (x i) * ψ x ^ 2 := by
    have s1 : ∫ x : Fin N → Space, ∑ k : Fin 3, Fk lam δ R k (x i) * fderiv ℝ (fun x => ψ x ^ 2) x (Pi.single i (EuclideanSpace.single k (1:ℝ)))
        = ∑ k : Fin 3, ∫ x : Fin N → Space, Fk lam δ R k (x i) * fderiv ℝ (fun x => ψ x ^ 2) x (Pi.single i (EuclideanSpace.single k (1:ℝ))) :=
      integral_finset_sum _ (fun k _ => ((hF_cont k).mul (hD_cont k)).integrable_of_hasCompactSupport ((hD_cs k).mul_left))
    have s2 : ∫ x : Fin N → Space, ∑ k : Fin 3, valD lam δ R k k (x i) * ψ x ^ 2
        = ∑ k : Fin 3, ∫ x : Fin N → Space, valD lam δ R k k (x i) * ψ x ^ 2 :=
      integral_finset_sum _ (fun k _ => ((hV_cont k).mul hsq_cont).integrable_of_hasCompactSupport (hcs2.mul_left))
    rw [s1, s2]
    --> ⊢ ∑ k, ∫ (x : Fin N → Space), … = -∑ k, ∫ (x : Fin N → Space), valD lam δ R k k (x i) * ψ x ^ 2
    rw [← Finset.sum_neg_distrib]
    --> ⊢ … = ∑ x, -∫ (x_1 : Fin N → Space), valD lam δ R x x (x_1 i) * ψ x_1 ^ 2
    apply Finset.sum_congr rfl
    --> ⊢ ∀ x ∈ Finset.univ, ∫ (x_1 : Fin N → Space), Fk lam δ R x (x_1 i) * (fderiv ℝ (fun x => ψ x ^ 2) x_1) (Pi.single i (EuclideanSpace.single x 1)) = …
    intro k _
    --> k : Fin 3;  a✝ : k ∈ Finset.univ
    --> ⊢ ∫ (x : Fin N → Space), Fk lam δ R k (x i) * (fderiv ℝ (fun x => ψ x ^ 2) x) (Pi.single i (EuclideanSpace.single k 1)) = -∫ (x : Fin N → Space), valD lam δ R k k (x i) * ψ x ^ 2
    exact ibp_term ψ hψ hψc i R lam δ hδ k
  have hsplit2 : ∫ x : Fin N → Space, ψ x ^ 2 * ((∑ k : Fin 3, valD lam δ R k k (x i)) - ∑ k : Fin 3, Fk lam δ R k (x i) ^ 2) / 2
      = ((∫ x : Fin N → Space, ∑ k : Fin 3, valD lam δ R k k (x i) * ψ x ^ 2) - ∫ x : Fin N → Space, ψ x ^ 2 * ∑ k : Fin 3, Fk lam δ R k (x i) ^ 2) / 2 := by
    have hA : Integrable (fun x : Fin N → Space => ∑ k : Fin 3, valD lam δ R k k (x i) * ψ x ^ 2) := by
      apply integrable_finset_sum
      --> ⊢ ∀ i_1 ∈ Finset.univ, Integrable (fun a => valD lam δ R i_1 i_1 (a i) * ψ a ^ 2) volume
      intro k _
      --> k : Fin 3;  a✝ : k ∈ Finset.univ  ⊢ Integrable (fun a => valD lam δ R k k (a i) * ψ a ^ 2) volume
      exact ((hV_cont k).mul hsq_cont).integrable_of_hasCompactSupport (hcs2.mul_left)
    rw [← integral_sub hA hI3, ← integral_div]
    --> ⊢ … = ∫ (a : Fin N → Space), (∑ k, valD lam δ R k k (a i) * ψ a ^ 2 - ψ a ^ 2 * ∑ k, Fk lam δ R k (a i) ^ 2) / 2
    congr 1
    --> ⊢ (fun x => …) = fun a => …
    funext x
    --> x : Fin N → Space
    --> ⊢ … = (∑ k, valD lam δ R k k (x i) * ψ x ^ 2 - ψ x ^ 2 * ∑ k, Fk lam δ R k (x i) ^ 2) / 2
    have h1 : ∑ k : Fin 3, valD lam δ R k k (x i) * ψ x ^ 2 = ψ x ^ 2 * ∑ k : Fin 3, valD lam δ R k k (x i) := by
      rw [Finset.mul_sum]; apply Finset.sum_congr rfl; intros; /-> x✝ : Fin 3;  a✝ : x✝ ∈ Finset.univ  ⊢ valD lam δ R x✝ x✝ (x i) * ψ x ^ 2 = ψ x ^ 2 * valD lam δ R x✝ x✝ (x i) -/ ring
    rw [h1]
    --> ⊢ … = (ψ x ^ 2 * ∑ k, valD lam δ R k k (x i) - …) / 2
    ring
  have hsplit3 : ∫ x : Fin N → Space, (∑ k : Fin 3, (fderiv ℝ ψ x (Pi.single i (EuclideanSpace.single k (1:ℝ))))^2 / 2)
      = (∫ x : Fin N → Space, ∑ k : Fin 3, (fderiv ℝ ψ x (Pi.single i (EuclideanSpace.single k (1:ℝ))))^2) / 2 := by
    rw [← integral_div]
    --> ⊢ … = ∫ (a : Fin N → Space), (∑ k, (fderiv ℝ ψ a) … ^ 2) / 2
    congr 1
    --> ⊢ (fun x => …) = fun a => …
    funext x
    --> x : Fin N → Space  ⊢ … = (∑ k, (fderiv ℝ ψ x) … ^ 2) / 2
    rw [Finset.sum_div]
  rw [hsplit2, hsplit3]
  --> ⊢ ((∫ (x : Fin N → Space), ∑ k, valD lam δ R k k (x i) * ψ x ^ 2) - ∫ (x : Fin N → Space), ψ x ^ 2 * ∑ k, Fk lam δ R k (x i) ^ 2) / 2 ≤ (∫ (x : Fin N → Space), ∑ k, …) / 2
  rw [hsplit, hIBP] at hnonneg
  --> hnonneg : 0 ≤ ((∫ (x : Fin N → Space), …) + -∫ (x : Fin N → Space), ∑ k, valD lam δ R k k (x i) * ψ x ^ 2) + ∫ (x : Fin N → Space), …
  linarith


lemma int_inv_norm_local (R : Space) : LocallyIntegrable (fun z : Space => ‖z‖⁻¹) volume := by
  apply locallyIntegrable_of_norm_le_rpow (α := 1) (C := 1) (by simp) (by simp)
  --> ⊢ ∀ᵐ (x : Space), ‖‖x‖⁻¹‖ ≤ 1 * ‖x‖ ^ (-1)
  · exact Filter.Eventually.of_forall fun z => by
      --> z : Space  ⊢ ‖‖z‖⁻¹‖ ≤ 1 * ‖z‖ ^ (-1)
      rw [Real.rpow_neg_one]; /-> ⊢ ‖‖z‖⁻¹‖ ≤ 1 * ‖z‖⁻¹ -/ simp
  --> ⊢ AEStronglyMeasurable (fun z => ‖z‖⁻¹) volume
  · exact (measurable_norm.inv).aestronglyMeasurable

lemma int_sq_div {N : ℕ} (ψ : (Fin N → Space) → ℝ) (hψ : ContDiff ℝ (⊤ : ℕ∞) ψ) (hψc : HasCompactSupport ψ)
    (i : Fin N) (R : Space) :
    Integrable (fun x : Fin N → Space => ψ x ^ 2 * ‖x i - R‖⁻¹) := by
  obtain ⟨C, hC⟩ := (hψc.isCompact.isBounded).exists_norm_le
  --> C : ℝ;  hC : ∀ x ∈ tsupport ψ, ‖x‖ ≤ C
  obtain ⟨M, hM⟩ := (hψ.continuous.bounded_above_of_compact_support hψc)
  --> M : ℝ;  hM : ∀ (x : Fin N → Space), ‖ψ x‖ ≤ M
  set ρ := C with hρ
  have hsupp : ∀ x : Fin N → Space, ψ x ≠ 0 → ∀ j, ‖x j‖ ≤ ρ := by
    intro x hx j
    --> x : Fin N → Space;  hx : ψ x ≠ 0;  j : Fin N
    have hxt : x ∈ tsupport ψ := subset_tsupport ψ (by simpa using hx)
    exact (norm_le_pi_norm x j).trans (hC x hxt)
  set ball := Metric.closedBall (0 : Space) (ρ + ‖R‖) with hball
  have hloc : IntegrableOn (fun z : Space => ‖z‖⁻¹) ball volume :=
    (int_inv_norm_local R).integrableOn_isCompact (isCompact_closedBall _ _)
  set φ : Space → ℝ := fun y => Set.indicator ball (fun z : Space => ‖z‖⁻¹) (y - R) with hφ
  have hφint : Integrable φ := by
    have h1 : Integrable (fun z : Space => Set.indicator ball (fun z : Space => ‖z‖⁻¹) z) :=
      hloc.integrable_indicator measurableSet_closedBall
    exact h1.comp_sub_right R
  have hφnn : ∀ y, 0 ≤ φ y := by
    intro y; simp only [hφ]; unfold Set.indicator; /-> y : Space  ⊢ 0 ≤ if y - R ∈ ball then (fun z => ‖z‖⁻¹) (y - R) else 0 -/ split_ifs <;> simp
  have hone : Integrable (fun y : Space => Set.indicator (Metric.closedBall (0:Space) ρ) (fun _ => (1:ℝ)) y) :=
    ((integrableOn_const measure_closedBall_lt_top.ne (by simp)) : IntegrableOn (fun _ : Space => (1:ℝ)) (Metric.closedBall (0:Space) ρ) volume).integrable_indicator measurableSet_closedBall
  --> hone : Integrable (fun y => (Metric.closedBall 0 ρ).indicator (fun x => 1) y) volume
  set h : Fin N → Space → ℝ := fun j => if j = i then φ else Set.indicator (Metric.closedBall (0:Space) ρ) (fun _ => (1:ℝ)) with hh
  have hhint : ∀ j, Integrable (h j) := by
    intro j; simp only [hh]; split_ifs
    --> j : Fin N;  h✝ : j = i  ⊢ Integrable φ volume
    · exact hφint
    --> j : Fin N;  h✝ : ¬j = i  ⊢ Integrable ((Metric.closedBall 0 ρ).indicator fun x => 1) volume
    · exact hone
  have hhnn : ∀ j y, 0 ≤ h j y := by
    intro j y; simp only [hh]; split_ifs
    --> j : Fin N;  y : Space;  h✝ : j = i  ⊢ 0 ≤ φ y
    · exact hφnn y
    --> j : Fin N;  y : Space;  h✝ : ¬j = i  ⊢ 0 ≤ (Metric.closedBall 0 ρ).indicator (fun x => 1) y
    · unfold Set.indicator; /-> ⊢ 0 ≤ if y ∈ Metric.closedBall 0 ρ then (fun x => 1) y else 0 -/ split_ifs <;> simp
  have hP : Integrable (fun x : Fin N → Space => ∏ j, h j (x j)) := Integrable.fintype_prod hhint
  have hgood : ∀ x : Fin N → Space, ψ x ≠ 0 → ∏ j, h j (x j) = ‖x i - R‖⁻¹ := by
    intro x hx
    --> x : Fin N → Space;  hx : ψ x ≠ 0
    rw [Finset.prod_eq_single i]
    --> ⊢ h i (x i) = ‖x i - R‖⁻¹
    · simp only [hh, if_true, hφ]
      --> ⊢ ball.indicator (fun z => ‖z‖⁻¹) (x i - R) = ‖x i - R‖⁻¹
      have hmem : x i - R ∈ ball := by
        rw [hball, Metric.mem_closedBall, dist_zero_right]
        --> ⊢ ‖x i - R‖ ≤ ρ + ‖R‖
        have := hsupp x hx i
        --> this : ‖x i‖ ≤ ρ
        calc ‖x i - R‖ ≤ ‖x i‖ + ‖R‖ := norm_sub_le _ _
          _ ≤ ρ + ‖R‖ := by linarith
      simp [Set.indicator_of_mem hmem]
    --> ⊢ ∀ b ∈ Finset.univ, b ≠ i → h b (x b) = 1
    · intro j _ hji
      --> j : Fin N;  a✝ : j ∈ Finset.univ;  hji : j ≠ i  ⊢ h j (x j) = 1
      simp only [hh, if_neg hji]
      --> ⊢ (Metric.closedBall 0 ρ).indicator (fun x => 1) (x j) = 1
      rw [Set.indicator_of_mem (show x j ∈ Metric.closedBall (0:Space) ρ from by
        --> ⊢ x j ∈ Metric.closedBall 0 ρ
        rw [Metric.mem_closedBall, dist_zero_right]; /-> ⊢ ‖x j‖ ≤ ρ -/ exact hsupp x hx j)]
    --> ⊢ i ∉ Finset.univ → h i (x i) = 1
    · intro h'; /-> h' : i ∉ Finset.univ -/ exact absurd (Finset.mem_univ i) h'
  have hPnn : ∀ x : Fin N → Space, 0 ≤ ∏ j, h j (x j) := fun x => Finset.prod_nonneg fun j _ => hhnn j _
  apply Integrable.mono' (hP.const_mul (M ^ 2))
  --> ⊢ AEStronglyMeasurable (fun x => ψ x ^ 2 * ‖x i - R‖⁻¹) volume
  · have hmeasψ : Measurable (fun x : Fin N → Space => ψ x ^ 2) := (hψ.continuous.measurable).pow_const 2
    have hmeasN : Measurable (fun x : Fin N → Space => ‖x i - R‖⁻¹) :=
      (((continuous_apply i).sub continuous_const).norm.measurable).inv
    exact (hmeasψ.mul hmeasN).aestronglyMeasurable
  --> ⊢ ∀ᵐ (a : Fin N → Space), ‖ψ a ^ 2 * ‖a i - R‖⁻¹‖ ≤ M ^ 2 * ∏ j, h j (a j)
  · refine Filter.Eventually.of_forall fun x => ?_
    --> x : Fin N → Space  ⊢ ‖ψ x ^ 2 * ‖x i - R‖⁻¹‖ ≤ M ^ 2 * ∏ j, h j (x j)
    by_cases hx : ψ x = 0
    --> hx : ψ x = 0
    · rw [hx]
      --> ⊢ ‖0 ^ 2 * ‖x i - R‖⁻¹‖ ≤ M ^ 2 * ∏ j, h j (x j)
      simp only [ne_eq, OfNat.ofNat_ne_zero, not_false_eq_true, zero_pow, zero_mul, norm_zero]
      --> ⊢ 0 ≤ M ^ 2 * ∏ j, h j (x j)
      exact mul_nonneg (sq_nonneg M) (hPnn x)
    --> hx : ¬ψ x = 0
    · rw [hgood x hx, Real.norm_eq_abs, abs_mul, abs_of_nonneg (sq_nonneg _), abs_of_nonneg (by positivity)]
      --> ⊢ ψ x ^ 2 * ‖x i - R‖⁻¹ ≤ M ^ 2 * ‖x i - R‖⁻¹
      apply mul_le_mul_of_nonneg_right _ (by positivity)
      --> ⊢ ψ x ^ 2 ≤ M ^ 2
      have h1 : |ψ x| ≤ M := by simpa [Real.norm_eq_abs] using hM x
      have h2 : |ψ x| ^ 2 ≤ M ^ 2 := pow_le_pow_left₀ (abs_nonneg _) h1 2
      rw [← sq_abs]; /-> ⊢ |ψ x| ^ 2 ≤ M ^ 2 -/ exact h2


lemma E_bound (lam r s : ℝ) (hlam : 0 < lam) (hr : 0 < r) (hrs : r ≤ s) :
    |(lam * (3 / s - r ^ 2 / s ^ 3) - lam ^ 2 * r ^ 2 / s ^ 2) / 2| ≤ 3 * lam / (2 * r) + lam ^ 2 / 2 := by
  have hs : 0 < s := lt_of_lt_of_le hr hrs
  have ht0 : 0 < 1 / s := by positivity
  have hq0 : 0 < r * (1 / s) := by positivity
  have hq1 : r * (1 / s) ≤ 1 := by rw [mul_one_div, div_le_one hs]; /-> ⊢ r ≤ s -/ exact hrs
  have hE : (lam * (3 / s - r ^ 2 / s ^ 3) - lam ^ 2 * r ^ 2 / s ^ 2) / 2
      = (lam * (1 / s) * (3 - (r * (1 / s)) ^ 2) - lam ^ 2 * (r * (1 / s)) ^ 2) / 2 := by
    field_simp
  have htr : 1 / s ≤ 1 / r := one_div_le_one_div_of_le hr hrs
  rw [hE, abs_le]
  --> ⊢ -(3 * lam / (2 * r) + lam ^ 2 / 2) ≤ (lam * (1 / s) * (3 - (r * (1 / s)) ^ 2) - lam ^ 2 * (r * (1 / s)) ^ 2) / 2 ∧ (lam * (1 / s) * (3 - (r * (1 / s)) ^ 2) - lam ^ 2 * (r * (1 / s)) ^ 2) / 2 ≤ 3 * lam / (2 * r) + lam ^ 2 / 2
  have hA0 : 0 ≤ lam * (1 / s) * (3 - (r * (1 / s)) ^ 2) := by
    apply mul_nonneg (by positivity); /-> ⊢ 0 ≤ 3 - (r * (1 / s)) ^ 2 -/ nlinarith
  have hA1 : lam * (1 / s) * (3 - (r * (1 / s)) ^ 2) ≤ 3 * lam / r := by
    have h1 : lam * (1 / s) * (3 - (r * (1 / s)) ^ 2) ≤ lam * (1 / s) * 3 := by
      apply mul_le_mul_of_nonneg_left _ (by positivity); /-> ⊢ 3 - (r * (1 / s)) ^ 2 ≤ 3 -/ nlinarith [sq_nonneg (r * (1/s))]
    have h2 : lam * (1 / s) * 3 ≤ lam * (1 / r) * 3 :=
      mul_le_mul_of_nonneg_right (mul_le_mul_of_nonneg_left htr hlam.le) (by norm_num)
    have h3 : lam * (1 / r) * 3 = 3 * lam / r := by ring
    linarith
  have hB0 : 0 ≤ lam ^ 2 * (r * (1 / s)) ^ 2 := by positivity
  have hB1 : lam ^ 2 * (r * (1 / s)) ^ 2 ≤ lam ^ 2 := by
    have : (r * (1 / s)) ^ 2 ≤ 1 := by nlinarith
    nlinarith [sq_nonneg lam]
  have hbd : 0 ≤ 3 * lam / (2 * r) := by positivity
  have hbd2 : 3 * lam / (2 * r) = 3 * lam / r / 2 := by ring
  have hpos2 : 0 ≤ lam ^ 2 / 2 := by positivity
  constructor
  --> ⊢ -(3 * lam / (2 * r) + lam ^ 2 / 2) ≤ (lam * (1 / s) * (3 - (r * (1 / s)) ^ 2) - lam ^ 2 * (r * (1 / s)) ^ 2) / 2
  · linarith
  --> ⊢ (lam * (1 / s) * (3 - (r * (1 / s)) ^ 2) - lam ^ 2 * (r * (1 / s)) ^ 2) / 2 ≤ 3 * lam / (2 * r) + lam ^ 2 / 2
  · linarith

lemma H_limit {N : ℕ} (ψ : (Fin N → Space) → ℝ) (hψ : ContDiff ℝ (⊤ : ℕ∞) ψ) (hψc : HasCompactSupport ψ)
    (i : Fin N) (R : Space) (lam : ℝ) (hlam : 0 < lam) :
    ∫ x, ψ x ^ 2 * (lam * ‖x i - R‖⁻¹ - lam ^ 2 / 2)
      ≤ ∫ x, (∑ k : Fin 3, (fderiv ℝ ψ x (Pi.single i (EuclideanSpace.single k (1:ℝ))))^2 / 2) := by
  have hsq_cont : Continuous (fun x : Fin N → Space => ψ x ^ 2) := (hψ.continuous).pow 2
  have hcs2 : HasCompactSupport (fun x : Fin N → Space => ψ x ^ 2) := hψc.comp_left (g := fun t : ℝ => t ^ 2) (by simp)
  have hI_inv : Integrable (fun x : Fin N → Space => ψ x ^ 2 * ‖x i - R‖⁻¹) := int_sq_div ψ hψ hψc i R
  have hI_sq : Integrable (fun x : Fin N → Space => ψ x ^ 2) := hsq_cont.integrable_of_hasCompactSupport hcs2
  have hnull : ∀ᵐ x : Fin N → Space, x i ≠ R := by
    have h0 : (volume : Measure (Fin N → Space)) {x | x i = R} = 0 :=
      Measure.pi_hyperplane (fun _ : Fin N => (volume : Measure Space)) i R
    exact ae_iff.2 (by simpa using h0)
  set Gf : ℝ → (Fin N → Space) → ℝ := fun δ x =>
    ψ x ^ 2 * ((∑ k : Fin 3, valD lam δ R k k (x i)) - ∑ k : Fin 3, Fk lam δ R k (x i) ^ 2) / 2 with hGf
  set f : (Fin N → Space) → ℝ := fun x => ψ x ^ 2 * (lam * ‖x i - R‖⁻¹ - lam ^ 2 / 2) with hf
  --> ⊢ integral volume f ≤ …
  set B : (Fin N → Space) → ℝ := fun x => (3 * lam / 2) * (ψ x ^ 2 * ‖x i - R‖⁻¹) + (lam ^ 2 / 2) * ψ x ^ 2 with hB
  have hGeq : ∀ δ : ℝ, ∀ x : Fin N → Space, Gf δ x = ψ x ^ 2 * ((lam * (3 / sD R (x i) δ - ‖x i - R‖ ^ 2 / sD R (x i) δ ^ 3)) - lam ^ 2 * ‖x i - R‖ ^ 2 / sD R (x i) δ ^ 2) / 2 := by
    intro δ x
    --> δ : ℝ;  x : Fin N → Space
    simp only [hGf]
    --> ⊢ ψ x ^ 2 * (∑ k, valD lam δ R k k (x i) - ∑ k, Fk lam δ R k (x i) ^ 2) / 2 = …
    rw [sum_valD, sum_Fk_sq]
  have hlim : ∀ᵐ x ∂(volume : Measure (Fin N → Space)), Filter.Tendsto (fun δ => Gf δ x) (nhdsWithin 0 (Set.Ioi 0)) (nhds (f x)) := by
    filter_upwards [hnull] with x hx
    --> x : Fin N → Space;  hx : x i ≠ R
    have hr : 0 < ‖x i - R‖ := norm_pos_iff.2 (sub_ne_zero.2 hx)
    have hcont : ContinuousAt (fun s : ℝ => ψ x ^ 2 * ((lam * (3 / s - ‖x i - R‖ ^ 2 / s ^ 3)) - lam ^ 2 * ‖x i - R‖ ^ 2 / s ^ 2) / 2) ‖x i - R‖ := by
      fun_prop (disch := simp [hr.ne'])
    have hsD : Filter.Tendsto (fun δ : ℝ => sD R (x i) δ) (nhdsWithin 0 (Set.Ioi 0)) (nhds ‖x i - R‖) := by
      have hc : Continuous (fun δ : ℝ => sD R (x i) δ) := by unfold sD; /-> ⊢ Continuous fun δ => √(‖x i - R‖ ^ 2 + δ ^ 2) -/ fun_prop
      have h := (hc.tendsto 0).mono_left (nhdsWithin_le_nhds (s := Set.Ioi (0:ℝ)))
      --> h : Filter.Tendsto (fun δ => sD R (x i) δ) (nhdsWithin 0 (Set.Ioi 0)) (nhds (sD R (x i) 0))
      simpa [sD, Real.sqrt_sq (norm_nonneg _)] using h
    have hcomp := hcont.tendsto.comp hsD
    --> hcomp : Filter.Tendsto ((fun s => ψ x ^ 2 * (lam * (3 / s - ‖x i - R‖ ^ 2 / s ^ 3) - lam ^ 2 * ‖x i - R‖ ^ 2 / s ^ 2) / 2) ∘ fun δ => sD R (x i) δ) (nhdsWithin 0 (Set.Ioi 0)) (nhds (ψ x ^ 2 * (lam * (3 / ‖x i - R‖ - ‖x i - R‖ ^ 2 / ‖x i - R‖ ^ 3) - lam ^ 2 * ‖x i - R‖ ^ 2 / ‖x i - R‖ ^ 2) / 2))
    have hval : ψ x ^ 2 * ((lam * (3 / ‖x i - R‖ - ‖x i - R‖ ^ 2 / ‖x i - R‖ ^ 3)) - lam ^ 2 * ‖x i - R‖ ^ 2 / ‖x i - R‖ ^ 2) / 2 = f x := by
      simp only [hf]; field_simp; /-> ⊢ ψ x ^ 2 * (3 - 1 - lam * ‖x i - R‖) = ψ x ^ 2 * (2 - lam * ‖x i - R‖) -/ ring
    rw [hval] at hcomp
    --> hcomp : Filter.Tendsto … (nhdsWithin 0 (Set.Ioi 0)) (nhds (f x))
    refine hcomp.congr' ?_
    --> ⊢ ((fun s => ψ x ^ 2 * (lam * (3 / s - ‖x i - R‖ ^ 2 / s ^ 3) - lam ^ 2 * ‖x i - R‖ ^ 2 / s ^ 2) / 2) ∘ fun δ => sD R (x i) δ) =ᶠ[nhdsWithin 0 (Set.Ioi 0)] fun δ => Gf δ x
    exact Filter.Eventually.of_forall fun δ => (hGeq δ x).symm
  have hbound : ∀ᶠ δ in nhdsWithin 0 (Set.Ioi 0), ∀ᵐ x ∂(volume : Measure (Fin N → Space)), ‖Gf δ x‖ ≤ B x := by
    refine Filter.eventually_of_mem self_mem_nhdsWithin (fun δ hδ => ?_)
    --> δ : ℝ;  hδ : δ ∈ Set.Ioi 0
    have hδ' : (0:ℝ) < δ := hδ
    filter_upwards [hnull] with x hx
    --> x : Fin N → Space;  hx : x i ≠ R
    have hr : 0 < ‖x i - R‖ := norm_pos_iff.2 (sub_ne_zero.2 hx)
    have hsD_ge : ‖x i - R‖ ≤ sD R (x i) δ := by
      unfold sD
      --> ⊢ ‖x i - R‖ ≤ √(‖x i - R‖ ^ 2 + δ ^ 2)
      calc ‖x i - R‖ = Real.sqrt (‖x i - R‖ ^ 2) := (Real.sqrt_sq hr.le).symm
        _ ≤ Real.sqrt (‖x i - R‖ ^ 2 + δ ^ 2) := Real.sqrt_le_sqrt (by nlinarith)
    have hE := E_bound lam ‖x i - R‖ (sD R (x i) δ) hlam hr hsD_ge
    --> hE : |(lam * (3 / sD R (x i) δ - ‖x i - R‖ ^ 2 / sD R (x i) δ ^ 3) - lam ^ 2 * ‖x i - R‖ ^ 2 / sD R (x i) δ ^ 2) / 2| ≤ 3 * lam / (2 * ‖x i - R‖) + lam ^ 2 / 2
    have hG2 : Gf δ x = ψ x ^ 2 * ((lam * (3 / sD R (x i) δ - ‖x i - R‖ ^ 2 / sD R (x i) δ ^ 3)) - lam ^ 2 * ‖x i - R‖ ^ 2 / sD R (x i) δ ^ 2) / 2 := hGeq δ x
    rw [hG2]
    --> ⊢ ‖ψ x ^ 2 * (lam * (3 / sD R (x i) δ - ‖x i - R‖ ^ 2 / sD R (x i) δ ^ 3) - lam ^ 2 * ‖x i - R‖ ^ 2 / sD R (x i) δ ^ 2) / 2‖ ≤ B x
    have hsplit : ψ x ^ 2 * ((lam * (3 / sD R (x i) δ - ‖x i - R‖ ^ 2 / sD R (x i) δ ^ 3)) - lam ^ 2 * ‖x i - R‖ ^ 2 / sD R (x i) δ ^ 2) / 2
        = ψ x ^ 2 * (((lam * (3 / sD R (x i) δ - ‖x i - R‖ ^ 2 / sD R (x i) δ ^ 3)) - lam ^ 2 * ‖x i - R‖ ^ 2 / sD R (x i) δ ^ 2) / 2) := by ring
    rw [hsplit, norm_mul, Real.norm_eq_abs (ψ x ^ 2), abs_of_nonneg (sq_nonneg _)]
    --> ⊢ ψ x ^ 2 * ‖… / 2‖ ≤ B x
    calc ψ x ^ 2 * ‖((lam * (3 / sD R (x i) δ - ‖x i - R‖ ^ 2 / sD R (x i) δ ^ 3)) - lam ^ 2 * ‖x i - R‖ ^ 2 / sD R (x i) δ ^ 2) / 2‖
        ≤ ψ x ^ 2 * (3 * lam / (2 * ‖x i - R‖) + lam ^ 2 / 2) := mul_le_mul_of_nonneg_left (by rw [Real.norm_eq_abs]; exact hE) (sq_nonneg _)
      _ = B x := by simp only [hB]; /-> ⊢ … = 3 * lam / 2 * (ψ x ^ 2 * ‖x i - R‖⁻¹) + lam ^ 2 / 2 * ψ x ^ 2 -/ ring
  have hGcont : ∀ δ : ℝ, 0 < δ → Continuous (Gf δ) := by
    intro δ hδ
    --> δ : ℝ;  hδ : 0 < δ
    simp only [hGf]
    --> ⊢ Continuous fun x => ψ x ^ 2 * (∑ k, valD lam δ R k k (x i) - ∑ k, Fk lam δ R k (x i) ^ 2) / 2
    apply Continuous.div_const
    --> ⊢ Continuous fun x => ψ x ^ 2 * (∑ k, valD lam δ R k k (x i) - ∑ k, Fk lam δ R k (x i) ^ 2)
    apply Continuous.mul hsq_cont
    --> ⊢ Continuous fun x => ∑ k, valD lam δ R k k (x i) - ∑ k, Fk lam δ R k (x i) ^ 2
    apply Continuous.sub
    --> ⊢ Continuous fun x => ∑ k, valD lam δ R k k (x i)
    · exact continuous_finset_sum _ fun k _ => (cont_valD lam δ R k k hδ).comp (continuous_apply i)
    --> ⊢ Continuous fun x => ∑ k, Fk lam δ R k (x i) ^ 2
    · exact continuous_finset_sum _ fun k _ => ((cont_Fk lam δ R k hδ).comp (continuous_apply i)).pow 2
  have hmeas : ∀ᶠ δ in nhdsWithin 0 (Set.Ioi 0), AEStronglyMeasurable (Gf δ) (volume : Measure (Fin N → Space)) := by
    refine Filter.eventually_of_mem self_mem_nhdsWithin (fun δ hδ => ?_)
    --> δ : ℝ;  hδ : δ ∈ Set.Ioi 0
    exact (hGcont δ hδ).aestronglyMeasurable
  have hIB : Integrable B := (hI_inv.const_mul (3 * lam / 2)).add (hI_sq.const_mul (lam ^ 2 / 2))
  have hDCT := tendsto_integral_filter_of_dominated_convergence (μ := (volume : Measure (Fin N → Space)))
    (l := nhdsWithin 0 (Set.Ioi 0)) B hmeas hbound hIB hlim
  --> hDCT : Filter.Tendsto (fun n => ∫ (a : Fin N → Space), Gf n a) (nhdsWithin 0 (Set.Ioi 0)) (nhds (∫ (a : Fin N → Space), f a))
  have hle : ∀ᶠ δ in nhdsWithin 0 (Set.Ioi 0), (∫ x, Gf δ x) ≤ ∫ x, (∑ k : Fin 3, (fderiv ℝ ψ x (Pi.single i (EuclideanSpace.single k (1:ℝ))))^2 / 2) := by
    refine Filter.eventually_of_mem self_mem_nhdsWithin (fun δ hδ => ?_)
    --> δ : ℝ;  hδ : δ ∈ Set.Ioi 0
    have hδ' : (0:ℝ) < δ := hδ
    exact H_delta ψ hψ hψc i R lam δ hδ'
  exact le_of_tendsto hDCT hle


lemma int_sq_fun {N : ℕ} (ψ : (Fin N → Space) → ℝ) (hψ : ContDiff ℝ (⊤ : ℕ∞) ψ) (hψc : HasCompactSupport ψ) :
    Integrable (fun x : Fin N → Space => ψ x ^ 2) := by
  have hcs2 : HasCompactSupport (fun x : Fin N → Space => ψ x ^ 2) := hψc.comp_left (g := fun t : ℝ => t ^ 2) (by simp)
  exact ((hψ.continuous).pow 2).integrable_of_hasCompactSupport hcs2

lemma int_split {N : ℕ} (ψ : (Fin N → Space) → ℝ) (hψ : ContDiff ℝ (⊤ : ℕ∞) ψ) (hψc : HasCompactSupport ψ)
    (i : Fin N) (R : Space) (lam : ℝ) :
    ∫ x, ψ x ^ 2 * (lam * ‖x i - R‖⁻¹ - lam ^ 2 / 2)
      = lam * (∫ x, ψ x ^ 2 * ‖x i - R‖⁻¹) - lam ^ 2 / 2 * ∫ x, ψ x ^ 2 := by
  have h1 := int_sq_div ψ hψ hψc i R
  --> h1 : Integrable (fun x => ψ x ^ 2 * ‖x i - R‖⁻¹) volume
  have h2 := int_sq_fun ψ hψ hψc
  --> h2 : Integrable (fun x => ψ x ^ 2) volume
  have e : (fun x : Fin N → Space => ψ x ^ 2 * (lam * ‖x i - R‖⁻¹ - lam ^ 2 / 2))
      = fun x => lam * (ψ x ^ 2 * ‖x i - R‖⁻¹) - lam ^ 2 / 2 * ψ x ^ 2 := by
    funext x; /-> x : Fin N → Space  ⊢ ψ x ^ 2 * (lam * ‖x i - R‖⁻¹ - lam ^ 2 / 2) = lam * (ψ x ^ 2 * ‖x i - R‖⁻¹) - lam ^ 2 / 2 * ψ x ^ 2 -/ ring
  rw [e, integral_sub (h1.const_mul lam) (h2.const_mul _), integral_const_mul, integral_const_mul]

lemma K_integrable {N : ℕ} (ψ : (Fin N → Space) → ℝ) (hψ : ContDiff ℝ (⊤ : ℕ∞) ψ) (hψc : HasCompactSupport ψ)
    (i : Fin N) :
    Integrable (fun x : Fin N → Space => ∑ k : Fin 3, (fderiv ℝ ψ x (Pi.single i (EuclideanSpace.single k (1:ℝ))))^2 / 2) := by
  apply integrable_finset_sum
  --> ⊢ ∀ i_1 ∈ Finset.univ, Integrable (fun a => (fderiv ℝ ψ a) (Pi.single i (EuclideanSpace.single i_1 1)) ^ 2 / 2) volume
  intro k _
  --> k : Fin 3;  a✝ : k ∈ Finset.univ
  --> ⊢ Integrable (fun a => (fderiv ℝ ψ a) (Pi.single i (EuclideanSpace.single k 1)) ^ 2 / 2) volume
  apply Continuous.integrable_of_hasCompactSupport
  --> ⊢ Continuous fun a => (fderiv ℝ ψ a) (Pi.single i (EuclideanSpace.single k 1)) ^ 2 / 2
  · exact (((hψ.continuous_fderiv (by simp)).clm_apply continuous_const).pow 2).div_const 2
  --> ⊢ HasCompactSupport fun a => (fderiv ℝ ψ a) (Pi.single i (EuclideanSpace.single k 1)) ^ 2 / 2
  · exact (HasCompactSupport.fderiv_apply ℝ hψc _).comp_left (g := fun t : ℝ => t ^ 2 / 2) (by simp)

lemma electron_bound {N : ℕ} (ψ : (Fin N → Space) → ℝ) (hψ : ContDiff ℝ (⊤ : ℕ∞) ψ) (hψc : HasCompactSupport ψ)
    (i : Fin N) (R1 R2 R3 R4 : Space) :
    0 ≤ ∫ x : Fin N → Space, ((∑ k : Fin 3, (fderiv ℝ ψ x (Pi.single i (EuclideanSpace.single k (1:ℝ))))^2 / 2)
      - (8 * ‖x i - R1‖⁻¹ + 1 * ‖x i - R2‖⁻¹ + 8 * ‖x i - R3‖⁻¹ + 1 * ‖x i - R4‖⁻¹) * ψ x ^ 2
      + 162 * ψ x ^ 2) := by
  have h1 := H_limit ψ hψ hψc i R1 18 (by norm_num)
  --> h1 : ∫ (x : Fin N → Space), ψ x ^ 2 * (18 * ‖x i - R1‖⁻¹ - 18 ^ 2 / 2) ≤ ∫ (x : Fin N → Space), ∑ k, (fderiv ℝ ψ x) (Pi.single i (EuclideanSpace.single k 1)) ^ 2 / 2
  have h2 := H_limit ψ hψ hψc i R2 18 (by norm_num)
  --> h2 : ∫ (x : Fin N → Space), ψ x ^ 2 * (18 * ‖x i - R2‖⁻¹ - 18 ^ 2 / 2) ≤ ∫ (x : Fin N → Space), ∑ k, (fderiv ℝ ψ x) (Pi.single i (EuclideanSpace.single k 1)) ^ 2 / 2
  have h3 := H_limit ψ hψ hψc i R3 18 (by norm_num)
  --> h3 : ∫ (x : Fin N → Space), ψ x ^ 2 * (18 * ‖x i - R3‖⁻¹ - 18 ^ 2 / 2) ≤ ∫ (x : Fin N → Space), ∑ k, (fderiv ℝ ψ x) (Pi.single i (EuclideanSpace.single k 1)) ^ 2 / 2
  have h4 := H_limit ψ hψ hψc i R4 18 (by norm_num)
  --> h4 : ∫ (x : Fin N → Space), ψ x ^ 2 * (18 * ‖x i - R4‖⁻¹ - 18 ^ 2 / 2) ≤ ∫ (x : Fin N → Space), ∑ k, (fderiv ℝ ψ x) (Pi.single i (EuclideanSpace.single k 1)) ^ 2 / 2
  rw [int_split ψ hψ hψc] at h1 h2 h3 h4
  --> h1 : (18 * ∫ (x : Fin N → Space), ψ x ^ 2 * ‖x i - R1‖⁻¹) - 18 ^ 2 / 2 * ∫ (x : Fin N → Space), ψ x ^ 2 ≤ …
  --> h2 : (18 * ∫ (x : Fin N → Space), ψ x ^ 2 * ‖x i - R2‖⁻¹) - 18 ^ 2 / 2 * ∫ (x : Fin N → Space), ψ x ^ 2 ≤ …
  --> h3 : (18 * ∫ (x : Fin N → Space), ψ x ^ 2 * ‖x i - R3‖⁻¹) - 18 ^ 2 / 2 * ∫ (x : Fin N → Space), ψ x ^ 2 ≤ …
  --> h4 : (18 * ∫ (x : Fin N → Space), ψ x ^ 2 * ‖x i - R4‖⁻¹) - 18 ^ 2 / 2 * ∫ (x : Fin N → Space), ψ x ^ 2 ≤ …
  have hK := K_integrable ψ hψ hψc i
  --> hK : Integrable (fun x => ∑ k, (fderiv ℝ ψ x) (Pi.single i (EuclideanSpace.single k 1)) ^ 2 / 2) volume
  have hS := int_sq_fun ψ hψ hψc
  --> hS : Integrable (fun x => ψ x ^ 2) volume
  have n1 := int_sq_div ψ hψ hψc i R1
  --> n1 : Integrable (fun x => ψ x ^ 2 * ‖x i - R1‖⁻¹) volume
  have n2 := int_sq_div ψ hψ hψc i R2
  --> n2 : Integrable (fun x => ψ x ^ 2 * ‖x i - R2‖⁻¹) volume
  have n3 := int_sq_div ψ hψ hψc i R3
  --> n3 : Integrable (fun x => ψ x ^ 2 * ‖x i - R3‖⁻¹) volume
  have n4 := int_sq_div ψ hψ hψc i R4
  --> n4 : Integrable (fun x => ψ x ^ 2 * ‖x i - R4‖⁻¹) volume
  have eN : (fun x : Fin N → Space => (8 * ‖x i - R1‖⁻¹ + 1 * ‖x i - R2‖⁻¹ + 8 * ‖x i - R3‖⁻¹ + 1 * ‖x i - R4‖⁻¹) * ψ x ^ 2)
      = fun x => 8 * (ψ x ^ 2 * ‖x i - R1‖⁻¹) + 1 * (ψ x ^ 2 * ‖x i - R2‖⁻¹) + 8 * (ψ x ^ 2 * ‖x i - R3‖⁻¹) + 1 * (ψ x ^ 2 * ‖x i - R4‖⁻¹) := by
    funext x; /-> x : Fin N → Space  ⊢ (8 * ‖x i - R1‖⁻¹ + 1 * ‖x i - R2‖⁻¹ + 8 * ‖x i - R3‖⁻¹ + 1 * ‖x i - R4‖⁻¹) * ψ x ^ 2 = 8 * (ψ x ^ 2 * ‖x i - R1‖⁻¹) + 1 * (ψ x ^ 2 * ‖x i - R2‖⁻¹) + 8 * (ψ x ^ 2 * ‖x i - R3‖⁻¹) + 1 * (ψ x ^ 2 * ‖x i - R4‖⁻¹) -/ ring
  have hNint : Integrable (fun x : Fin N → Space => (8 * ‖x i - R1‖⁻¹ + 1 * ‖x i - R2‖⁻¹ + 8 * ‖x i - R3‖⁻¹ + 1 * ‖x i - R4‖⁻¹) * ψ x ^ 2) := by
    rw [eN]
    --> ⊢ Integrable (fun x => 8 * (ψ x ^ 2 * ‖x i - R1‖⁻¹) + 1 * (ψ x ^ 2 * ‖x i - R2‖⁻¹) + 8 * (ψ x ^ 2 * ‖x i - R3‖⁻¹) + 1 * (ψ x ^ 2 * ‖x i - R4‖⁻¹)) volume
    exact (((n1.const_mul 8).add (n2.const_mul 1)).add (n3.const_mul 8)).add (n4.const_mul 1)
  have I1 : Integrable (fun x : Fin N → Space => 8 * (ψ x ^ 2 * ‖x i - R1‖⁻¹)) := n1.const_mul 8
  have I2 : Integrable (fun x : Fin N → Space => 1 * (ψ x ^ 2 * ‖x i - R2‖⁻¹)) := n2.const_mul 1
  have I3 : Integrable (fun x : Fin N → Space => 8 * (ψ x ^ 2 * ‖x i - R3‖⁻¹)) := n3.const_mul 8
  have I4 : Integrable (fun x : Fin N → Space => 1 * (ψ x ^ 2 * ‖x i - R4‖⁻¹)) := n4.const_mul 1
  have J12 : Integrable (fun x : Fin N → Space => 8 * (ψ x ^ 2 * ‖x i - R1‖⁻¹) + 1 * (ψ x ^ 2 * ‖x i - R2‖⁻¹)) := I1.add I2
  have J123 : Integrable (fun x : Fin N → Space => 8 * (ψ x ^ 2 * ‖x i - R1‖⁻¹) + 1 * (ψ x ^ 2 * ‖x i - R2‖⁻¹) + 8 * (ψ x ^ 2 * ‖x i - R3‖⁻¹)) := J12.add I3
  have hval : ∫ x : Fin N → Space, ((8 * ‖x i - R1‖⁻¹ + 1 * ‖x i - R2‖⁻¹ + 8 * ‖x i - R3‖⁻¹ + 1 * ‖x i - R4‖⁻¹) * ψ x ^ 2)
      = 8 * (∫ x, ψ x ^ 2 * ‖x i - R1‖⁻¹) + 1 * (∫ x, ψ x ^ 2 * ‖x i - R2‖⁻¹) + 8 * (∫ x, ψ x ^ 2 * ‖x i - R3‖⁻¹) + 1 * (∫ x, ψ x ^ 2 * ‖x i - R4‖⁻¹) := by
    rw [eN]
    --> ⊢ ∫ (x : Fin N → Space), 8 * (ψ x ^ 2 * ‖x i - R1‖⁻¹) + 1 * (ψ x ^ 2 * ‖x i - R2‖⁻¹) + 8 * (ψ x ^ 2 * ‖x i - R3‖⁻¹) + 1 * (ψ x ^ 2 * ‖x i - R4‖⁻¹) = …
    have f1 := integral_add J123 I4
    --> f1 : ∫ (a : Fin N → Space), 8 * (ψ a ^ 2 * ‖a i - R1‖⁻¹) + 1 * (ψ a ^ 2 * ‖a i - R2‖⁻¹) + 8 * (ψ a ^ 2 * ‖a i - R3‖⁻¹) + 1 * (ψ a ^ 2 * ‖a i - R4‖⁻¹) = (∫ (a : Fin N → Space), 8 * (ψ a ^ 2 * ‖a i - R1‖⁻¹) + 1 * (ψ a ^ 2 * ‖a i - R2‖⁻¹) + 8 * (ψ a ^ 2 * ‖a i - R3‖⁻¹)) + ∫ (a : Fin N → Space), 1 * (ψ a ^ 2 * ‖a i - R4‖⁻¹)
    rw [f1]
    --> ⊢ (∫ (a : Fin N → Space), 8 * (ψ a ^ 2 * ‖a i - R1‖⁻¹) + 1 * (ψ a ^ 2 * ‖a i - R2‖⁻¹) + 8 * (ψ a ^ 2 * ‖a i - R3‖⁻¹)) + ∫ (a : Fin N → Space), 1 * (ψ a ^ 2 * ‖a i - R4‖⁻¹) = …
    have f2 := integral_add J12 I3
    --> f2 : ∫ (a : Fin N → Space), 8 * (ψ a ^ 2 * ‖a i - R1‖⁻¹) + 1 * (ψ a ^ 2 * ‖a i - R2‖⁻¹) + 8 * (ψ a ^ 2 * ‖a i - R3‖⁻¹) = (∫ (a : Fin N → Space), 8 * (ψ a ^ 2 * ‖a i - R1‖⁻¹) + 1 * (ψ a ^ 2 * ‖a i - R2‖⁻¹)) + ∫ (a : Fin N → Space), 8 * (ψ a ^ 2 * ‖a i - R3‖⁻¹)
    rw [f2]
    --> ⊢ ((∫ (a : Fin N → Space), …) + ∫ (a : Fin N → Space), 8 * (ψ a ^ 2 * ‖a i - R3‖⁻¹)) + … = …
    have f3 := integral_add I1 I2
    --> f3 : ∫ (a : Fin N → Space), 8 * (ψ a ^ 2 * ‖a i - R1‖⁻¹) + 1 * (ψ a ^ 2 * ‖a i - R2‖⁻¹) = (∫ (a : Fin N → Space), 8 * (ψ a ^ 2 * ‖a i - R1‖⁻¹)) + ∫ (a : Fin N → Space), 1 * (ψ a ^ 2 * ‖a i - R2‖⁻¹)
    rw [f3, integral_const_mul, integral_const_mul, integral_const_mul, integral_const_mul]
  have hQ : ∫ x : Fin N → Space, ((∑ k : Fin 3, (fderiv ℝ ψ x (Pi.single i (EuclideanSpace.single k (1:ℝ))))^2 / 2)
      - (8 * ‖x i - R1‖⁻¹ + 1 * ‖x i - R2‖⁻¹ + 8 * ‖x i - R3‖⁻¹ + 1 * ‖x i - R4‖⁻¹) * ψ x ^ 2
      + 162 * ψ x ^ 2)
      = (∫ x : Fin N → Space, ∑ k : Fin 3, (fderiv ℝ ψ x (Pi.single i (EuclideanSpace.single k (1:ℝ))))^2 / 2)
        - (∫ x : Fin N → Space, (8 * ‖x i - R1‖⁻¹ + 1 * ‖x i - R2‖⁻¹ + 8 * ‖x i - R3‖⁻¹ + 1 * ‖x i - R4‖⁻¹) * ψ x ^ 2)
        + 162 * ∫ x : Fin N → Space, ψ x ^ 2 := by
    have g1 := integral_add (hK.sub hNint) (hS.const_mul 162)
    simp only [Pi.sub_apply, Pi.add_apply] at g1
    --> g1 : ∫ (a : Fin N → Space), ∑ k, (fderiv ℝ ψ a) (Pi.single i (EuclideanSpace.single k 1)) ^ 2 / 2 - (8 * ‖a i - R1‖⁻¹ + 1 * ‖a i - R2‖⁻¹ + 8 * ‖a i - R3‖⁻¹ + 1 * ‖a i - R4‖⁻¹) * ψ a ^ 2 + 162 * ψ a ^ 2 = (∫ (a : Fin N → Space), ∑ k, (fderiv ℝ ψ a) (Pi.single i (EuclideanSpace.single k 1)) ^ 2 / 2 - (8 * ‖a i - R1‖⁻¹ + 1 * ‖a i - R2‖⁻¹ + 8 * ‖a i - R3‖⁻¹ + 1 * ‖a i - R4‖⁻¹) * ψ a ^ 2) + ∫ (a : Fin N → Space), 162 * ψ a ^ 2
    rw [g1]
    --> ⊢ (∫ (a : Fin N → Space), ∑ k, (fderiv ℝ ψ a) … ^ 2 / 2 - (8 * ‖a i - R1‖⁻¹ + 1 * ‖a i - R2‖⁻¹ + 8 * ‖a i - R3‖⁻¹ + 1 * ‖a i - R4‖⁻¹) * ψ a ^ 2) + ∫ (a : Fin N → Space), 162 * ψ a ^ 2 = …
    have g2 := integral_sub hK hNint
    --> g2 : ∫ (a : Fin N → Space), ∑ k, (fderiv ℝ ψ a) (Pi.single i (EuclideanSpace.single k 1)) ^ 2 / 2 - (8 * ‖a i - R1‖⁻¹ + 1 * ‖a i - R2‖⁻¹ + 8 * ‖a i - R3‖⁻¹ + 1 * ‖a i - R4‖⁻¹) * ψ a ^ 2 = (∫ (a : Fin N → Space), ∑ k, (fderiv ℝ ψ a) (Pi.single i (EuclideanSpace.single k 1)) ^ 2 / 2) - ∫ (a : Fin N → Space), (8 * ‖a i - R1‖⁻¹ + 1 * ‖a i - R2‖⁻¹ + 8 * ‖a i - R3‖⁻¹ + 1 * ‖a i - R4‖⁻¹) * ψ a ^ 2
    rw [g2, integral_const_mul]
  rw [hQ, hval]
  --> ⊢ 0 ≤ (∫ (x : Fin N → Space), …) - ((((8 * ∫ (x : Fin N → Space), ψ x ^ 2 * ‖x i - R1‖⁻¹) + 1 * ∫ (x : Fin N → Space), ψ x ^ 2 * ‖x i - R2‖⁻¹) + 8 * ∫ (x : Fin N → Space), ψ x ^ 2 * ‖x i - R3‖⁻¹) + 1 * ∫ (x : Fin N → Space), ψ x ^ 2 * ‖x i - R4‖⁻¹) + 162 * ∫ (x : Fin N → Space), ψ x ^ 2
  linarith

theorem key_proof (ψ : (Fin 18 → Space) → ℝ) (hψ : ContDiff ℝ (⊤ : ℕ∞) ψ) (hψc : HasCompactSupport ψ)
    (R1 R2 R3 R4 : Space) :
    -2916 * ∫ x : Fin 18 → Space, ψ x ^ 2
      ≤ ∫ x : Fin 18 → Space, (kinetic ψ x + potential [(8, R1), (1, R2), (8, R3), (1, R4)] x * ψ x ^ 2) := by
  have hS : 0 ≤ ∫ x : Fin 18 → Space, ψ x ^ 2 := integral_nonneg fun x => sq_nonneg _
  have hid : ∀ x : Fin 18 → Space,
      (kinetic ψ x + potential [(8, R1), (1, R2), (8, R3), (1, R4)] x * ψ x ^ 2) + 2916 * ψ x ^ 2
      = (∑ i : Fin 18, ((∑ k : Fin 3, (fderiv ℝ ψ x (Pi.single i (EuclideanSpace.single k (1:ℝ))))^2 / 2)
          - (8 * ‖x i - R1‖⁻¹ + 1 * ‖x i - R2‖⁻¹ + 8 * ‖x i - R3‖⁻¹ + 1 * ‖x i - R4‖⁻¹) * ψ x ^ 2
          + 162 * ψ x ^ 2))
        + ∑ i : Fin 18, (∑ j ∈ Finset.Iio i, 1 / ‖x i - x j‖) * ψ x ^ 2 := by
    intro x
    --> x : Fin 18 → Space
    have h2 : potential [(8, R1), (1, R2), (8, R3), (1, R4)] x * ψ x ^ 2
        = ∑ i : Fin 18, ((∑ j ∈ Finset.Iio i, 1 / ‖x i - x j‖)
            - (8 / ‖x i - R1‖ + 1 / ‖x i - R2‖ + 8 / ‖x i - R3‖ + 1 / ‖x i - R4‖)) * ψ x ^ 2 := by
      unfold potential
      --> ⊢ (∑ i, (∑ j < i, 1 / ‖x i - x j‖ - (List.map (fun n => n.1 / ‖x i - n.2‖) …).sum)) * ψ x ^ 2 = …
      simp only [List.map_cons, List.map_nil, List.sum_cons, List.sum_nil, add_zero]
      --> ⊢ (∑ x_1, (∑ j < x_1, 1 / ‖x x_1 - x j‖ - (8 / ‖x x_1 - R1‖ + (1 / ‖x x_1 - R2‖ + (8 / ‖x x_1 - R3‖ + 1 / ‖x x_1 - R4‖))))) * ψ x ^ 2 = …
      rw [Finset.sum_mul]
      --> ⊢ ∑ i, (∑ j < i, 1 / ‖x i - x j‖ - (8 / ‖x i - R1‖ + (1 / ‖x i - R2‖ + (8 / ‖x i - R3‖ + 1 / ‖x i - R4‖)))) * ψ x ^ 2 = …
      apply Finset.sum_congr rfl
      --> ⊢ ∀ x_1 ∈ Finset.univ, (∑ j < x_1, 1 / ‖x x_1 - x j‖ - (8 / ‖x x_1 - R1‖ + (1 / ‖x x_1 - R2‖ + (8 / ‖x x_1 - R3‖ + 1 / ‖x x_1 - R4‖)))) * ψ x ^ 2 = (∑ j < x_1, 1 / ‖x x_1 - x j‖ - (8 / ‖x x_1 - R1‖ + 1 / ‖x x_1 - R2‖ + 8 / ‖x x_1 - R3‖ + 1 / ‖x x_1 - R4‖)) * ψ x ^ 2
      intro i _
      --> i : Fin 18;  a✝ : i ∈ Finset.univ
      --> ⊢ (∑ j < i, 1 / ‖x i - x j‖ - (8 / ‖x i - R1‖ + (1 / ‖x i - R2‖ + (8 / ‖x i - R3‖ + 1 / ‖x i - R4‖)))) * ψ x ^ 2 = (∑ j < i, 1 / ‖x i - x j‖ - (8 / ‖x i - R1‖ + 1 / ‖x i - R2‖ + 8 / ‖x i - R3‖ + 1 / ‖x i - R4‖)) * ψ x ^ 2
      ring
    have h3 : kinetic ψ x = ∑ i : Fin 18, (∑ k : Fin 3, (fderiv ℝ ψ x (Pi.single i (EuclideanSpace.single k (1:ℝ))))^2 / 2) := rfl
    have h4 : (2916 : ℝ) * ψ x ^ 2 = ∑ i : Fin 18, 162 * ψ x ^ 2 := by
      simp [Finset.sum_const]; /-> ⊢ 2916 * ψ x ^ 2 = 18 * (162 * ψ x ^ 2) -/ ring
    rw [h2, h3, h4, ← Finset.sum_add_distrib, ← Finset.sum_add_distrib, ← Finset.sum_add_distrib]
    apply Finset.sum_congr rfl
    intro i _
    --> i : Fin 18;  a✝ : i ∈ Finset.univ
    --> ⊢ … + (∑ j < i, 1 / ‖x i - x j‖ - (8 / ‖x i - R1‖ + 1 / ‖x i - R2‖ + 8 / ‖x i - R3‖ + 1 / ‖x i - R4‖)) * ψ x ^ 2 + 162 * ψ x ^ 2 = ∑ k, (fderiv ℝ ψ x) (Pi.single i (EuclideanSpace.single k 1)) ^ 2 / 2 - … + 162 * ψ x ^ 2 + …
    ring
  have hEe : ∀ x : Fin 18 → Space, 0 ≤ ∑ i : Fin 18, (∑ j ∈ Finset.Iio i, 1 / ‖x i - x j‖) * ψ x ^ 2 := by
    intro x
    --> x : Fin 18 → Space
    exact Finset.sum_nonneg fun i _ => mul_nonneg (Finset.sum_nonneg fun j _ => by positivity) (sq_nonneg _)
  have hNucI : ∀ i : Fin 18, Integrable (fun x : Fin 18 → Space => (8 * ‖x i - R1‖⁻¹ + 1 * ‖x i - R2‖⁻¹ + 8 * ‖x i - R3‖⁻¹ + 1 * ‖x i - R4‖⁻¹) * ψ x ^ 2) := by
    intro i
    --> i : Fin 18
    have n1 := int_sq_div ψ hψ hψc i R1
    --> n1 : Integrable (fun x => ψ x ^ 2 * ‖x i - R1‖⁻¹) volume
    have n2 := int_sq_div ψ hψ hψc i R2
    --> n2 : Integrable (fun x => ψ x ^ 2 * ‖x i - R2‖⁻¹) volume
    have n3 := int_sq_div ψ hψ hψc i R3
    --> n3 : Integrable (fun x => ψ x ^ 2 * ‖x i - R3‖⁻¹) volume
    have n4 := int_sq_div ψ hψ hψc i R4
    --> n4 : Integrable (fun x => ψ x ^ 2 * ‖x i - R4‖⁻¹) volume
    have e : (fun x : Fin 18 → Space => (8 * ‖x i - R1‖⁻¹ + 1 * ‖x i - R2‖⁻¹ + 8 * ‖x i - R3‖⁻¹ + 1 * ‖x i - R4‖⁻¹) * ψ x ^ 2)
        = fun x => 8 * (ψ x ^ 2 * ‖x i - R1‖⁻¹) + 1 * (ψ x ^ 2 * ‖x i - R2‖⁻¹) + 8 * (ψ x ^ 2 * ‖x i - R3‖⁻¹) + 1 * (ψ x ^ 2 * ‖x i - R4‖⁻¹) := by
      funext x; /-> x : Fin 18 → Space  ⊢ (8 * ‖x i - R1‖⁻¹ + 1 * ‖x i - R2‖⁻¹ + 8 * ‖x i - R3‖⁻¹ + 1 * ‖x i - R4‖⁻¹) * ψ x ^ 2 = 8 * (ψ x ^ 2 * ‖x i - R1‖⁻¹) + 1 * (ψ x ^ 2 * ‖x i - R2‖⁻¹) + 8 * (ψ x ^ 2 * ‖x i - R3‖⁻¹) + 1 * (ψ x ^ 2 * ‖x i - R4‖⁻¹) -/ ring
    rw [e]
    --> ⊢ Integrable (fun x => 8 * (ψ x ^ 2 * ‖x i - R1‖⁻¹) + 1 * (ψ x ^ 2 * ‖x i - R2‖⁻¹) + 8 * (ψ x ^ 2 * ‖x i - R3‖⁻¹) + 1 * (ψ x ^ 2 * ‖x i - R4‖⁻¹)) volume
    exact (((n1.const_mul 8).add (n2.const_mul 1)).add (n3.const_mul 8)).add (n4.const_mul 1)
  have hSint := int_sq_fun ψ hψ hψc
  --> hSint : Integrable (fun x => ψ x ^ 2) volume
  have hQint : Integrable (fun x : Fin 18 → Space => ∑ i : Fin 18, ((∑ k : Fin 3, (fderiv ℝ ψ x (Pi.single i (EuclideanSpace.single k (1:ℝ))))^2 / 2)
          - (8 * ‖x i - R1‖⁻¹ + 1 * ‖x i - R2‖⁻¹ + 8 * ‖x i - R3‖⁻¹ + 1 * ‖x i - R4‖⁻¹) * ψ x ^ 2
          + 162 * ψ x ^ 2)) := by
    apply integrable_finset_sum
    --> ⊢ ∀ i ∈ Finset.univ, Integrable (fun a => ∑ k, (fderiv ℝ ψ a) … ^ 2 / 2 - (8 * ‖a i - R1‖⁻¹ + 1 * ‖a i - R2‖⁻¹ + 8 * ‖a i - R3‖⁻¹ + 1 * ‖a i - R4‖⁻¹) * ψ a ^ 2 + 162 * ψ a ^ 2) volume
    intro i _
    --> i : Fin 18;  a✝ : i ∈ Finset.univ
    exact ((K_integrable ψ hψ hψc i).sub (hNucI i)).add (hSint.const_mul 162)
  by_cases hI : Integrable (fun x : Fin 18 → Space => kinetic ψ x + potential [(8, R1), (1, R2), (8, R3), (1, R4)] x * ψ x ^ 2)
  --> hI : Integrable (fun x => kinetic ψ x + potential [(8, R1), (1, R2), (8, R3), (1, R4)] x * ψ x ^ 2) volume
  · have hEint : Integrable (fun x : Fin 18 → Space => ∑ i : Fin 18, (∑ j ∈ Finset.Iio i, 1 / ‖x i - x j‖) * ψ x ^ 2) := by
      have e : (fun x : Fin 18 → Space => ∑ i : Fin 18, (∑ j ∈ Finset.Iio i, 1 / ‖x i - x j‖) * ψ x ^ 2)
          = fun x => ((kinetic ψ x + potential [(8, R1), (1, R2), (8, R3), (1, R4)] x * ψ x ^ 2) + 2916 * ψ x ^ 2)
              - (∑ i : Fin 18, ((∑ k : Fin 3, (fderiv ℝ ψ x (Pi.single i (EuclideanSpace.single k (1:ℝ))))^2 / 2)
          - (8 * ‖x i - R1‖⁻¹ + 1 * ‖x i - R2‖⁻¹ + 8 * ‖x i - R3‖⁻¹ + 1 * ‖x i - R4‖⁻¹) * ψ x ^ 2
          + 162 * ψ x ^ 2)) := by
        funext x; rw [hid x]; /-> x : Fin 18 → Space  ⊢ … = … + ∑ i, (∑ j < i, 1 / ‖x i - x j‖) * ψ x ^ 2 - ∑ i, (∑ k, (fderiv ℝ ψ x) (Pi.single i (EuclideanSpace.single k 1)) ^ 2 / 2 - (8 * ‖x i - R1‖⁻¹ + 1 * ‖x i - R2‖⁻¹ + 8 * ‖x i - R3‖⁻¹ + 1 * ‖x i - R4‖⁻¹) * ψ x ^ 2 + 162 * ψ x ^ 2) -/ ring
      rw [e]
      --> ⊢ Integrable (fun x => kinetic ψ x + potential [(8, R1), (1, R2), (8, R3), (1, R4)] x * ψ x ^ 2 + 2916 * ψ x ^ 2 - ∑ i, (∑ k, (fderiv ℝ ψ x) (Pi.single i (EuclideanSpace.single k 1)) ^ 2 / 2 - (8 * ‖x i - R1‖⁻¹ + 1 * ‖x i - R2‖⁻¹ + 8 * ‖x i - R3‖⁻¹ + 1 * ‖x i - R4‖⁻¹) * ψ x ^ 2 + 162 * ψ x ^ 2)) volume
      exact (hI.add (hSint.const_mul 2916)).sub hQint
    have hQnn : 0 ≤ ∫ x : Fin 18 → Space, ∑ i : Fin 18, ((∑ k : Fin 3, (fderiv ℝ ψ x (Pi.single i (EuclideanSpace.single k (1:ℝ))))^2 / 2)
          - (8 * ‖x i - R1‖⁻¹ + 1 * ‖x i - R2‖⁻¹ + 8 * ‖x i - R3‖⁻¹ + 1 * ‖x i - R4‖⁻¹) * ψ x ^ 2
          + 162 * ψ x ^ 2) := by
      have e : ∫ x : Fin 18 → Space, ∑ i : Fin 18, ((∑ k : Fin 3, (fderiv ℝ ψ x (Pi.single i (EuclideanSpace.single k (1:ℝ))))^2 / 2)
          - (8 * ‖x i - R1‖⁻¹ + 1 * ‖x i - R2‖⁻¹ + 8 * ‖x i - R3‖⁻¹ + 1 * ‖x i - R4‖⁻¹) * ψ x ^ 2
          + 162 * ψ x ^ 2)
          = ∑ i : Fin 18, ∫ x : Fin 18 → Space, ((∑ k : Fin 3, (fderiv ℝ ψ x (Pi.single i (EuclideanSpace.single k (1:ℝ))))^2 / 2)
          - (8 * ‖x i - R1‖⁻¹ + 1 * ‖x i - R2‖⁻¹ + 8 * ‖x i - R3‖⁻¹ + 1 * ‖x i - R4‖⁻¹) * ψ x ^ 2
          + 162 * ψ x ^ 2) :=
        integral_finset_sum _ (fun i _ => ((K_integrable ψ hψ hψc i).sub (hNucI i)).add (hSint.const_mul 162))
      rw [e]
      --> ⊢ 0 ≤ ∑ i, ∫ (x : Fin 18 → Space), … + 162 * ψ x ^ 2
      exact Finset.sum_nonneg fun i _ => electron_bound ψ hψ hψc i R1 R2 R3 R4
    have hEnn : 0 ≤ ∫ x : Fin 18 → Space, ∑ i : Fin 18, (∑ j ∈ Finset.Iio i, 1 / ‖x i - x j‖) * ψ x ^ 2 :=
      integral_nonneg hEe
    have hsum : ∫ x : Fin 18 → Space, ((kinetic ψ x + potential [(8, R1), (1, R2), (8, R3), (1, R4)] x * ψ x ^ 2) + 2916 * ψ x ^ 2)
        = (∫ x : Fin 18 → Space, kinetic ψ x + potential [(8, R1), (1, R2), (8, R3), (1, R4)] x * ψ x ^ 2) + 2916 * ∫ x : Fin 18 → Space, ψ x ^ 2 := by
      rw [integral_add hI (hSint.const_mul 2916), integral_const_mul]
    have hsplit : ∫ x : Fin 18 → Space, ((kinetic ψ x + potential [(8, R1), (1, R2), (8, R3), (1, R4)] x * ψ x ^ 2) + 2916 * ψ x ^ 2)
        = (∫ x : Fin 18 → Space, ∑ i : Fin 18, ((∑ k : Fin 3, (fderiv ℝ ψ x (Pi.single i (EuclideanSpace.single k (1:ℝ))))^2 / 2)
          - (8 * ‖x i - R1‖⁻¹ + 1 * ‖x i - R2‖⁻¹ + 8 * ‖x i - R3‖⁻¹ + 1 * ‖x i - R4‖⁻¹) * ψ x ^ 2
          + 162 * ψ x ^ 2)) + ∫ x : Fin 18 → Space, ∑ i : Fin 18, (∑ j ∈ Finset.Iio i, 1 / ‖x i - x j‖) * ψ x ^ 2 := by
      rw [← integral_add hQint hEint]
      --> ⊢ … = ∫ (a : Fin 18 → Space), ∑ i, (∑ k, (fderiv ℝ ψ a) … ^ 2 / 2 - (8 * ‖a i - R1‖⁻¹ + 1 * ‖a i - R2‖⁻¹ + 8 * ‖a i - R3‖⁻¹ + 1 * ‖a i - R4‖⁻¹) * ψ a ^ 2 + 162 * ψ a ^ 2) + ∑ i, (∑ j < i, 1 / ‖a i - a j‖) * ψ a ^ 2
      congr 1
      --> ⊢ (fun x => …) = fun a => …
      funext x
      --> x : Fin 18 → Space
      --> ⊢ … = ∑ i, (∑ k, (fderiv ℝ ψ x) … ^ 2 / 2 - (8 * ‖x i - R1‖⁻¹ + 1 * ‖x i - R2‖⁻¹ + 8 * ‖x i - R3‖⁻¹ + 1 * ‖x i - R4‖⁻¹) * ψ x ^ 2 + 162 * ψ x ^ 2) + ∑ i, (∑ j < i, 1 / ‖x i - x j‖) * ψ x ^ 2
      exact hid x
    linarith
  --> hI : ¬Integrable (fun x => kinetic ψ x + potential [(8, R1), (1, R2), (8, R3), (1, R4)] x * ψ x ^ 2) volume
  · rw [integral_undef hI]
    --> ⊢ -2916 * ∫ (x : Fin 18 → Space), ψ x ^ 2 ≤ 0
    nlinarith [hS]

theorem geom_energy (R1 R2 R3 R4 : Space) :
    EnergyAtLeast 18 9 [(8, R1), (1, R2), (8, R3), (1, R4)]
      (-2916 - nuclearRepulsion [(8, R1), (1, R2), (8, R3), (1, R4)]) := by
  intro ψ hψ hψc _
  --> ψ : (Fin 18 → Space) → ℝ;  hψ : ContDiff ℝ (↑⊤) ψ;  hψc : HasCompactSupport ψ
  --> a✝ : ∀ (i j : Fin 18), i ≠ j → (↑i < 9 ↔ ↑j < 9) → ∀ (x : Fin 18 → Space), ψ (x ∘ ⇑(Equiv.swap i j)) = -ψ x
  --> ⊢ … * ∫ (x : Fin 18 → Space), ψ x ^ 2 ≤ ∫ (x : Fin 18 → Space), kinetic ψ x + potential [(8, R1), (1, R2), (8, R3), (1, R4)] x * ψ x ^ 2
  have hV : 0 ≤ nuclearRepulsion [(8, R1), (1, R2), (8, R3), (1, R4)] := by
    simp only [nuclearRepulsion, List.map_cons, List.map_nil, List.sum_cons, List.sum_nil]
    --> ⊢ 0 ≤ 8 * 1 / ‖R1 - R2‖ + (8 * 8 / ‖R1 - R3‖ + (8 * 1 / ‖R1 - R4‖ + 0)) + (1 * 8 / ‖R2 - R3‖ + (1 * 1 / ‖R2 - R4‖ + 0) + (8 * 1 / ‖R3 - R4‖ + 0 + (0 + 0)))
    positivity
  have hS : 0 ≤ ∫ x : Fin 18 → Space, ψ x ^ 2 := integral_nonneg fun x => sq_nonneg _
  have key := key_proof ψ hψ hψc R1 R2 R3 R4
  --> key : -2916 * ∫ (x : Fin 18 → Space), ψ x ^ 2 ≤ ∫ (x : Fin 18 → Space), kinetic ψ x + potential [(8, R1), (1, R2), (8, R3), (1, R4)] x * ψ x ^ 2
  nlinarith [mul_nonneg hV hS, key]


noncomputable def hh (s : ℝ) : ℝ := Real.exp (-s) / s
noncomputable def hhp (s : ℝ) : ℝ := -Real.exp (-s) / s - Real.exp (-s) / s ^ 2

lemma hasDerivAt_hh (s : ℝ) (hs : s ≠ 0) : HasDerivAt hh (hhp s) s := by
  have h1 : HasDerivAt (fun s : ℝ => Real.exp (-s)) (Real.exp (-s) * (-1)) s :=
    (hasDerivAt_neg s).exp
  have h2 : HasDerivAt (fun s : ℝ => Real.exp (-s) / s) ((Real.exp (-s) * (-1) * s - Real.exp (-s) * 1) / s ^ 2) s :=
    h1.div (hasDerivAt_id' s) hs
  have e : hhp s = (Real.exp (-s) * (-1) * s - Real.exp (-s) * 1) / s ^ 2 := by
    unfold hhp; /-> ⊢ -Real.exp (-s) / s - Real.exp (-s) / s ^ 2 = (Real.exp (-s) * -1 * s - Real.exp (-s) * 1) / s ^ 2 -/ field_simp
    try ring
  rw [e]
  --> ⊢ HasDerivAt hh ((Real.exp (-s) * -1 * s - Real.exp (-s) * 1) / s ^ 2) s
  exact h2

lemma hasLineDerivAt_Fn (Z : ℝ) (R y : Space) (δ : ℝ) (hδ : 0 < δ) (k m : Fin 3) :
    HasLineDerivAt ℝ (fun y : Space => Z * ((y - R) k * hh (Real.sqrt (‖y - R‖ ^ 2 + δ ^ 2))))
      (Z * ((if k = m then 1 else 0) * hh (Real.sqrt (‖y - R‖ ^ 2 + δ ^ 2))
        + (y - R) k * hhp (Real.sqrt (‖y - R‖ ^ 2 + δ ^ 2)) * ((y - R) m / Real.sqrt (‖y - R‖ ^ 2 + δ ^ 2))))
      y (EuclideanSpace.single m (1:ℝ)) := by
  unfold HasLineDerivAt
  --> ⊢ HasDerivAt (fun t => … (y + t • EuclideanSpace.single m 1)) … 0
  set z := y - R with hz
  --> ⊢ HasDerivAt … (Z * ((if k = m then 1 else 0) * hh √(‖z‖ ^ 2 + δ ^ 2) + z.ofLp k * hhp √(‖z‖ ^ 2 + δ ^ 2) * (z.ofLp m / √(‖z‖ ^ 2 + δ ^ 2)))) 0
  have hq : ∀ t : ℝ, (y + t • EuclideanSpace.single m (1:ℝ) - R) = z + t • EuclideanSpace.single m (1:ℝ) := by
    intro t; rw [hz]; abel
  have hcoord : ∀ t : ℝ, (z + t • EuclideanSpace.single m (1:ℝ)) k = z k + t * (if k = m then 1 else 0) := by
    intro t; simp [PiLp.single_apply]
  have hs : ∀ t : ℝ, ‖z + t • EuclideanSpace.single m (1:ℝ)‖ ^ 2 + δ ^ 2 = (‖z‖ ^ 2 + δ ^ 2) + 2 * z m * t + t ^ 2 := by
    intro t; rw [norm_sq_shift]; ring
  have hpos : 0 < Real.sqrt (‖z‖ ^ 2 + δ ^ 2) := Real.sqrt_pos.mpr (by positivity)
  have hD : HasDerivAt (fun t : ℝ => Real.sqrt ((‖z‖ ^ 2 + δ ^ 2) + 2 * z m * t + t ^ 2))
      (z m / Real.sqrt (‖z‖ ^ 2 + δ ^ 2)) 0 := by
    have h1 := (((hasDerivAt_id' (0:ℝ)).const_mul (2 * z m)).const_add (‖z‖ ^ 2 + δ ^ 2)).add (hasDerivAt_pow 2 (0:ℝ))
    --> h1 : HasDerivAt ((fun x => ‖z‖ ^ 2 + δ ^ 2 + 2 * z.ofLp m * x) + fun x => x ^ 2) (2 * z.ofLp m * 1 + ↑2 * 0 ^ (2 - 1)) 0
    have h2 := h1.sqrt (ne_of_gt (by simp; positivity))
    --> h2 : HasDerivAt (fun y => √(((fun x => ‖z‖ ^ 2 + δ ^ 2 + 2 * z.ofLp m * x) + fun x => x ^ 2) y)) ((2 * z.ofLp m * 1 + ↑2 * 0 ^ (2 - 1)) / (2 * √(((fun x => ‖z‖ ^ 2 + δ ^ 2 + 2 * z.ofLp m * x) + fun x => x ^ 2) 0))) 0
    refine h2.congr_deriv ?_
    --> ⊢ (2 * z.ofLp m * 1 + ↑2 * 0 ^ (2 - 1)) / (2 * √(((fun x => ‖z‖ ^ 2 + δ ^ 2 + 2 * z.ofLp m * x) + fun x => x ^ 2) 0)) = z.ofLp m / √(‖z‖ ^ 2 + δ ^ 2)
    have : Real.sqrt (‖z‖ ^ 2 + δ ^ 2) ≠ 0 := hpos.ne'
    simp
    --> ⊢ 2 * z.ofLp m / (2 * √(‖z‖ ^ 2 + δ ^ 2)) = z.ofLp m / √(‖z‖ ^ 2 + δ ^ 2)
    try field_simp
    try ring
  have hg0 : Real.sqrt ((‖z‖ ^ 2 + δ ^ 2) + 2 * z m * 0 + 0 ^ 2) = Real.sqrt (‖z‖ ^ 2 + δ ^ 2) := by simp
  have hH0 := (hasDerivAt_hh (Real.sqrt ((‖z‖ ^ 2 + δ ^ 2) + 2 * z m * 0 + 0 ^ 2)) (by rw [hg0]; exact hpos.ne')).comp (0:ℝ) hD
  --> hH0 : HasDerivAt (hh ∘ fun t => √(‖z‖ ^ 2 + δ ^ 2 + 2 * z.ofLp m * t + t ^ 2)) (hhp √(‖z‖ ^ 2 + δ ^ 2 + 2 * z.ofLp m * 0 + 0 ^ 2) * (z.ofLp m / √(‖z‖ ^ 2 + δ ^ 2))) 0
  rw [hg0] at hH0
  --> hH0 : HasDerivAt … (hhp √(‖z‖ ^ 2 + δ ^ 2) * (z.ofLp m / √(‖z‖ ^ 2 + δ ^ 2))) 0
  have hN : HasDerivAt (fun t : ℝ => z k + t * (if k = m then 1 else 0)) (if k = m then 1 else 0) 0 := by
    have := ((hasDerivAt_id' (0:ℝ)).mul_const (if k = m then (1:ℝ) else 0)).const_add (z k)
    --> this : HasDerivAt (fun x => z.ofLp k + x * if k = m then 1 else 0) (1 * if k = m then 1 else 0) 0
    exact this.congr_deriv (by ring)
  have hP := hN.mul hH0
  --> hP : HasDerivAt ((fun t => z.ofLp k + t * if k = m then 1 else 0) * hh ∘ fun t => √(‖z‖ ^ 2 + δ ^ 2 + 2 * z.ofLp m * t + t ^ 2)) ((if k = m then 1 else 0) * (hh ∘ fun t => √(‖z‖ ^ 2 + δ ^ 2 + 2 * z.ofLp m * t + t ^ 2)) 0 + (z.ofLp k + 0 * if k = m then 1 else 0) * (hhp √(‖z‖ ^ 2 + δ ^ 2) * (z.ofLp m / √(‖z‖ ^ 2 + δ ^ 2)))) 0
  have hZ := hP.const_mul Z
  --> hZ : HasDerivAt (fun y => Z * ((fun t => z.ofLp k + t * if k = m then 1 else 0) * hh ∘ fun t => √(‖z‖ ^ 2 + δ ^ 2 + 2 * z.ofLp m * t + t ^ 2)) y) (Z * ((if k = m then 1 else 0) * (hh ∘ fun t => √(‖z‖ ^ 2 + δ ^ 2 + 2 * z.ofLp m * t + t ^ 2)) 0 + (z.ofLp k + 0 * if k = m then 1 else 0) * (hhp √(‖z‖ ^ 2 + δ ^ 2) * (z.ofLp m / √(‖z‖ ^ 2 + δ ^ 2))))) 0
  have H1 : HasDerivAt (fun t : ℝ => Z * ((z k + t * (if k = m then 1 else 0)) * hh (Real.sqrt ((‖z‖ ^ 2 + δ ^ 2) + 2 * z m * t + t ^ 2))))
      (Z * ((if k = m then 1 else 0) * hh (Real.sqrt (‖z‖ ^ 2 + δ ^ 2))
        + (z k) * hhp (Real.sqrt (‖z‖ ^ 2 + δ ^ 2)) * (z m / Real.sqrt (‖z‖ ^ 2 + δ ^ 2)))) 0 := by
    refine hZ.congr_deriv ?_
    --> ⊢ Z * ((if k = m then 1 else 0) * (hh ∘ fun t => …) 0 + (z.ofLp k + 0 * if k = m then 1 else 0) * (hhp √(‖z‖ ^ 2 + δ ^ 2) * (z.ofLp m / √(‖z‖ ^ 2 + δ ^ 2)))) = Z * …
    simp only [Function.comp_apply, Pi.mul_apply, zero_mul, add_zero, hg0]
    --> ⊢ Z * (… + z.ofLp k * (hhp √(‖z‖ ^ 2 + δ ^ 2) * (z.ofLp m / √(‖z‖ ^ 2 + δ ^ 2)))) = Z * ((if k = m then 1 else 0) * hh √(‖z‖ ^ 2 + δ ^ 2) + …)
    ring
  refine H1.congr_of_eventuallyEq (Filter.Eventually.of_forall fun t => ?_)
  --> t : ℝ
  --> ⊢ … t = (fun t => Z * ((z.ofLp k + t * if k = m then 1 else 0) * hh √(‖z‖ ^ 2 + δ ^ 2 + 2 * z.ofLp m * t + t ^ 2))) t
  show Z * (((y + t • EuclideanSpace.single m (1:ℝ)) - R) k * hh (Real.sqrt (‖(y + t • EuclideanSpace.single m (1:ℝ)) - R‖ ^ 2 + δ ^ 2))) = _
  --> ⊢ Z * ((y + t • EuclideanSpace.single m 1 - R).ofLp k * hh √(‖y + t • EuclideanSpace.single m 1 - R‖ ^ 2 + δ ^ 2)) = …
  rw [hq t, hs t, hcoord t]

noncomputable def Fn (Z : ℝ) (R : Space) (δ : ℝ) (k : Fin 3) (y : Space) : ℝ :=
  Z * ((y - R) k * hh (Real.sqrt (‖y - R‖ ^ 2 + δ ^ 2)))
noncomputable def divn (Z : ℝ) (R : Space) (δ : ℝ) (k m : Fin 3) (y : Space) : ℝ :=
  Z * ((if k = m then 1 else 0) * hh (Real.sqrt (‖y - R‖ ^ 2 + δ ^ 2))
        + (y - R) k * hhp (Real.sqrt (‖y - R‖ ^ 2 + δ ^ 2)) * ((y - R) m / Real.sqrt (‖y - R‖ ^ 2 + δ ^ 2)))
noncomputable def FT (δ : ℝ) (R1 R2 R3 R4 : Space) (k : Fin 3) (y : Space) : ℝ :=
  Fn 8 R1 δ k y + Fn 1 R2 δ k y + Fn 8 R3 δ k y + Fn 1 R4 δ k y
noncomputable def divT (δ : ℝ) (R1 R2 R3 R4 : Space) (k m : Fin 3) (y : Space) : ℝ :=
  divn 8 R1 δ k m y + divn 1 R2 δ k m y + divn 8 R3 δ k m y + divn 1 R4 δ k m y

lemma sqrt_pos_aux (R y : Space) {δ : ℝ} (hδ : 0 < δ) : 0 < Real.sqrt (‖y - R‖ ^ 2 + δ ^ 2) :=
  Real.sqrt_pos.mpr (by positivity)

lemma hhp_cont (s : ℝ) (hs : s ≠ 0) : ContinuousAt hhp s := by
  have e1 : ContinuousAt (fun s : ℝ => Real.exp (-s)) s := (Real.continuous_exp.comp continuous_neg).continuousAt
  unfold hhp
  --> ⊢ ContinuousAt (fun s => -Real.exp (-s) / s - Real.exp (-s) / s ^ 2) s
  exact ((e1.neg).div continuousAt_id hs).sub (e1.div (continuousAt_id.pow 2) (pow_ne_zero 2 hs))

lemma sqrt_cont_aux (R : Space) (δ : ℝ) (y : Space) :
    ContinuousAt (fun y : Space => Real.sqrt (‖y - R‖ ^ 2 + δ ^ 2)) y :=
  (Real.continuous_sqrt.comp ((((continuous_norm.comp (continuous_id.sub continuous_const)).pow 2).add continuous_const))).continuousAt

lemma cont_Fn (Z : ℝ) (R : Space) (δ : ℝ) (k : Fin 3) (hδ : 0 < δ) :
    Continuous (fun y : Space => Fn Z R δ k y) := by
  refine continuous_iff_continuousAt.2 fun y => ?_
  --> y : Space  ⊢ ContinuousAt (fun y => Fn Z R δ k y) y
  unfold Fn
  --> ⊢ ContinuousAt (fun y => Z * ((y - R).ofLp k * hh √(‖y - R‖ ^ 2 + δ ^ 2))) y
  have hs : Real.sqrt (‖y - R‖ ^ 2 + δ ^ 2) ≠ 0 := (sqrt_pos_aux R y hδ).ne'
  have hsc := sqrt_cont_aux R δ y
  --> hsc : ContinuousAt (fun y => √(‖y - R‖ ^ 2 + δ ^ 2)) y
  have hp : ContinuousAt (fun y : Space => (y - R) k) y :=
    (((EuclideanSpace.proj k : Space →L[ℝ] ℝ).continuous).comp (continuous_id.sub continuous_const)).continuousAt
  have hh0 : ContinuousAt hh (Real.sqrt (‖y - R‖ ^ 2 + δ ^ 2)) := (hasDerivAt_hh _ hs).continuousAt
  exact continuousAt_const.mul (hp.mul (ContinuousAt.comp (g := hh) (f := fun y : Space => Real.sqrt (‖y - R‖ ^ 2 + δ ^ 2)) hh0 hsc))

lemma cont_divn (Z : ℝ) (R : Space) (δ : ℝ) (k m : Fin 3) (hδ : 0 < δ) :
    Continuous (fun y : Space => divn Z R δ k m y) := by
  refine continuous_iff_continuousAt.2 fun y => ?_
  --> y : Space  ⊢ ContinuousAt (fun y => divn Z R δ k m y) y
  unfold divn
  --> ⊢ ContinuousAt (fun y => Z * ((if k = m then 1 else 0) * hh √(‖y - R‖ ^ 2 + δ ^ 2) + (y - R).ofLp k * hhp √(‖y - R‖ ^ 2 + δ ^ 2) * ((y - R).ofLp m / √(‖y - R‖ ^ 2 + δ ^ 2)))) y
  have hs : Real.sqrt (‖y - R‖ ^ 2 + δ ^ 2) ≠ 0 := (sqrt_pos_aux R y hδ).ne'
  have hsc := sqrt_cont_aux R δ y
  --> hsc : ContinuousAt (fun y => √(‖y - R‖ ^ 2 + δ ^ 2)) y
  have hp : ∀ j : Fin 3, ContinuousAt (fun y : Space => (y - R) j) y := fun j =>
    (((EuclideanSpace.proj j : Space →L[ℝ] ℝ).continuous).comp (continuous_id.sub continuous_const)).continuousAt
  have hh0 : ContinuousAt hh (Real.sqrt (‖y - R‖ ^ 2 + δ ^ 2)) := (hasDerivAt_hh _ hs).continuousAt
  have hhp0 : ContinuousAt hhp (Real.sqrt (‖y - R‖ ^ 2 + δ ^ 2)) := hhp_cont _ hs
  have hH : ContinuousAt (fun y : Space => hh (Real.sqrt (‖y - R‖ ^ 2 + δ ^ 2))) y :=
    ContinuousAt.comp (g := hh) (f := fun y : Space => Real.sqrt (‖y - R‖ ^ 2 + δ ^ 2)) hh0 hsc
  have hHp : ContinuousAt (fun y : Space => hhp (Real.sqrt (‖y - R‖ ^ 2 + δ ^ 2))) y :=
    ContinuousAt.comp (g := hhp) (f := fun y : Space => Real.sqrt (‖y - R‖ ^ 2 + δ ^ 2)) hhp0 hsc
  have hsne : ContinuousAt (fun y : Space => ((y - R) m / Real.sqrt (‖y - R‖ ^ 2 + δ ^ 2))) y :=
    (hp m).div hsc hs
  exact continuousAt_const.mul (((continuousAt_const.mul hH).add ((hp k).mul hHp |>.mul hsne |> fun _ => ((hp k).mul hHp).mul hsne)))

lemma Fn_diff (Z : ℝ) (R : Space) (δ : ℝ) (k : Fin 3) (hδ : 0 < δ) (y : Space) :
    DifferentiableAt ℝ (fun y : Space => Fn Z R δ k y) y := by
  unfold Fn
  --> ⊢ DifferentiableAt ℝ (fun y => Z * ((y - R).ofLp k * hh √(‖y - R‖ ^ 2 + δ ^ 2))) y
  have hs : Real.sqrt (‖y - R‖ ^ 2 + δ ^ 2) ≠ 0 := (sqrt_pos_aux R y hδ).ne'
  have hp : DifferentiableAt ℝ (fun y : Space => (y - R) k) y :=
    ((EuclideanSpace.proj k : Space →L[ℝ] ℝ).differentiableAt).comp y (differentiableAt_id.sub_const R)
  have h1 : DifferentiableAt ℝ (fun y : Space => ‖y - R‖ ^ 2 + δ ^ 2) y :=
    ((differentiableAt_id.sub_const R).norm_sq ℝ).add_const _
  have h2 : DifferentiableAt ℝ (fun y : Space => Real.sqrt (‖y - R‖ ^ 2 + δ ^ 2)) y :=
    h1.sqrt (ne_of_gt (by positivity))
  have h3 : DifferentiableAt ℝ (fun y : Space => hh (Real.sqrt (‖y - R‖ ^ 2 + δ ^ 2))) y :=
    DifferentiableAt.comp (f := fun y : Space => Real.sqrt (‖y - R‖ ^ 2 + δ ^ 2)) (g := hh) y (hasDerivAt_hh _ hs).differentiableAt h2
  exact (hp.mul h3).const_mul Z

lemma FT_diff (δ : ℝ) (R1 R2 R3 R4 : Space) (k : Fin 3) (hδ : 0 < δ) (y : Space) :
    DifferentiableAt ℝ (fun y : Space => FT δ R1 R2 R3 R4 k y) y := by
  unfold FT
  --> ⊢ DifferentiableAt ℝ (fun y => Fn 8 R1 δ k y + Fn 1 R2 δ k y + Fn 8 R3 δ k y + Fn 1 R4 δ k y) y
  exact (((Fn_diff 8 R1 δ k hδ y).add (Fn_diff 1 R2 δ k hδ y)).add (Fn_diff 8 R3 δ k hδ y)).add (Fn_diff 1 R4 δ k hδ y)

lemma cont_FT (δ : ℝ) (R1 R2 R3 R4 : Space) (k : Fin 3) (hδ : 0 < δ) :
    Continuous (fun y : Space => FT δ R1 R2 R3 R4 k y) := by
  unfold FT
  --> ⊢ Continuous fun y => Fn 8 R1 δ k y + Fn 1 R2 δ k y + Fn 8 R3 δ k y + Fn 1 R4 δ k y
  exact (((cont_Fn 8 R1 δ k hδ).add (cont_Fn 1 R2 δ k hδ)).add (cont_Fn 8 R3 δ k hδ)).add (cont_Fn 1 R4 δ k hδ)

lemma cont_divT (δ : ℝ) (R1 R2 R3 R4 : Space) (k m : Fin 3) (hδ : 0 < δ) :
    Continuous (fun y : Space => divT δ R1 R2 R3 R4 k m y) := by
  unfold divT
  --> ⊢ Continuous fun y => divn 8 R1 δ k m y + divn 1 R2 δ k m y + divn 8 R3 δ k m y + divn 1 R4 δ k m y
  exact (((cont_divn 8 R1 δ k m hδ).add (cont_divn 1 R2 δ k m hδ)).add (cont_divn 8 R3 δ k m hδ)).add (cont_divn 1 R4 δ k m hδ)

lemma hasLineDerivAt_FT (δ : ℝ) (R1 R2 R3 R4 : Space) (k m : Fin 3) (hδ : 0 < δ) (y : Space) :
    HasLineDerivAt ℝ (fun y : Space => FT δ R1 R2 R3 R4 k y) (divT δ R1 R2 R3 R4 k m y) y (EuclideanSpace.single m (1:ℝ)) := by
  unfold FT divT Fn divn
  exact (((hasLineDerivAt_Fn 8 R1 y δ hδ k m).add (hasLineDerivAt_Fn 1 R2 y δ hδ k m)).add
    (hasLineDerivAt_Fn 8 R3 y δ hδ k m)).add (hasLineDerivAt_Fn 1 R4 y δ hδ k m)

lemma hasLineDerivAt_FT_elec {N : ℕ} (δ : ℝ) (R1 R2 R3 R4 : Space) (k m : Fin 3) (hδ : 0 < δ) (i : Fin N) (x : Fin N → Space) :
    HasLineDerivAt ℝ (fun x : Fin N → Space => FT δ R1 R2 R3 R4 k (x i))
      (divT δ R1 R2 R3 R4 k m (x i)) x (Pi.single i (EuclideanSpace.single m (1:ℝ))) := by
  unfold HasLineDerivAt
  --> ⊢ HasDerivAt (fun t => (fun x => FT δ R1 R2 R3 R4 k (x i)) (x + t • Pi.single i (EuclideanSpace.single m 1))) (divT δ R1 R2 R3 R4 k m (x i)) 0
  have h := hasLineDerivAt_FT δ R1 R2 R3 R4 k m hδ (x i)
  --> h : HasLineDerivAt ℝ (fun y => FT δ R1 R2 R3 R4 k y) (divT δ R1 R2 R3 R4 k m (x i)) (x i) (EuclideanSpace.single m 1)
  unfold HasLineDerivAt at h
  --> h : HasDerivAt (fun t => (fun y => FT δ R1 R2 R3 R4 k y) (x i + t • EuclideanSpace.single m 1)) (divT δ R1 R2 R3 R4 k m (x i)) 0
  refine h.congr_of_eventuallyEq (Filter.Eventually.of_forall fun t => ?_)
  --> t : ℝ  ⊢ … t = (fun t => (fun y => FT δ R1 R2 R3 R4 k y) (x i + t • EuclideanSpace.single m 1)) t
  simp

lemma fderiv_FT_elec {N : ℕ} (δ : ℝ) (R1 R2 R3 R4 : Space) (k m : Fin 3) (hδ : 0 < δ) (i : Fin N) (x : Fin N → Space) :
    fderiv ℝ (fun x : Fin N → Space => FT δ R1 R2 R3 R4 k (x i)) x (Pi.single i (EuclideanSpace.single m (1:ℝ)))
      = divT δ R1 R2 R3 R4 k m (x i) := by
  have hd : DifferentiableAt ℝ (fun x : Fin N → Space => FT δ R1 R2 R3 R4 k (x i)) x := by
    exact (FT_diff δ R1 R2 R3 R4 k hδ (x i)).comp x ((ContinuousLinearMap.proj i : (Fin N → Space) →L[ℝ] Space).differentiableAt)
  rw [← hd.lineDeriv_eq_fderiv, (hasLineDerivAt_FT_elec δ R1 R2 R3 R4 k m hδ i x).lineDeriv]
lemma ibp_FT {N : ℕ} (ψ : (Fin N → Space) → ℝ) (hψ : ContDiff ℝ (⊤ : ℕ∞) ψ) (hψc : HasCompactSupport ψ)
    (i : Fin N) (R1 R2 R3 R4 : Space) (δ : ℝ) (hδ : 0 < δ) (k : Fin 3) :
    ∫ x, FT δ R1 R2 R3 R4 k (x i) * fderiv ℝ (fun x => ψ x ^ 2) x (Pi.single i (EuclideanSpace.single k (1:ℝ)))
      = - ∫ x, divT δ R1 R2 R3 R4 k k (x i) * ψ x ^ 2 := by
  have hsmooth : ContDiff ℝ (⊤ : ℕ∞) (fun x => ψ x ^ 2) := hψ.pow 2
  have hdiff : Differentiable ℝ ψ := hψ.differentiable (by simp)
  have hcs2 : HasCompactSupport (fun x => ψ x ^ 2) := hψc.comp_left (g := fun t : ℝ => t ^ 2) (by simp)
  have hcsD : HasCompactSupport (fun x => fderiv ℝ (fun x => ψ x ^ 2) x (Pi.single i (EuclideanSpace.single k (1:ℝ)))) :=
    HasCompactSupport.fderiv_apply ℝ hcs2 _
  have hcontD : Continuous (fun x => fderiv ℝ (fun x => ψ x ^ 2) x (Pi.single i (EuclideanSpace.single k (1:ℝ)))) :=
    ((hsmooth.continuous_fderiv (by simp)).clm_apply continuous_const)
  have hcontF : Continuous (fun x : Fin N → Space => FT δ R1 R2 R3 R4 k (x i)) :=
    (cont_FT δ R1 R2 R3 R4 k hδ).comp ((continuous_apply i))
  have hcontV : Continuous (fun x : Fin N → Space => divT δ R1 R2 R3 R4 k k (x i)) :=
    (cont_divT δ R1 R2 R3 R4 k k hδ).comp ((continuous_apply i))
  have hcsF : HasCompactSupport (fun x : Fin N → Space => ψ x ^ 2) := hcs2
  have h := integral_mul_fderiv_eq_neg_fderiv_mul_of_integrable (μ := volume)
    (f := fun x : Fin N → Space => FT δ R1 R2 R3 R4 k (x i)) (g := fun x => ψ x ^ 2)
    (v := Pi.single i (EuclideanSpace.single k (1:ℝ)))
    ?_ ?_ ?_ ?_ ?_
  --> h : ∫ (x : Fin N → Space), FT δ R1 R2 R3 R4 k (x i) * (fderiv ℝ (fun x => ψ x ^ 2) x) (Pi.single i (EuclideanSpace.single k 1)) = -∫ (x : Fin N → Space), (fderiv ℝ (fun x => FT δ R1 R2 R3 R4 k (x i)) x) (Pi.single i (EuclideanSpace.single k 1)) * ψ x ^ 2
  · simp only [fderiv_FT_elec δ R1 R2 R3 R4 k k hδ] at h
    --> h : … = -∫ (x : Fin N → Space), divT δ R1 R2 R3 R4 k k (x i) * ψ x ^ 2
    exact h
  --> ⊢ Integrable (fun x => (fderiv ℝ (fun x => FT δ R1 R2 R3 R4 k (x i)) x) … * ψ x ^ 2) volume
  · -- integrable fderiv f * g
    have : (fun x : Fin N → Space => fderiv ℝ (fun x : Fin N → Space => FT δ R1 R2 R3 R4 k (x i)) x (Pi.single i (EuclideanSpace.single k (1:ℝ))) * ψ x ^ 2)
        = fun x => divT δ R1 R2 R3 R4 k k (x i) * ψ x ^ 2 := by
      funext x; /-> x : Fin N → Space  ⊢ (fderiv ℝ (fun x => FT δ R1 R2 R3 R4 k (x i)) x) (Pi.single i (EuclideanSpace.single k 1)) * ψ x ^ 2 = divT δ R1 R2 R3 R4 k k (x i) * ψ x ^ 2 -/ rw [fderiv_FT_elec δ R1 R2 R3 R4 k k hδ]
    rw [this]
    --> ⊢ Integrable (fun x => divT δ R1 R2 R3 R4 k k (x i) * ψ x ^ 2) volume
    exact (hcontV.mul (hsmooth.continuous)).integrable_of_hasCompactSupport (hcs2.mul_left)
  --> ⊢ Integrable (fun x => …) volume
  · apply Continuous.integrable_of_hasCompactSupport
    --> ⊢ Continuous fun x => …
    · exact hcontF.mul hcontD
    --> ⊢ HasCompactSupport fun x => …
    · exact hcsD.mul_left
  --> ⊢ Integrable (fun x => FT δ R1 R2 R3 R4 k (x i) * ψ x ^ 2) volume
  · apply Continuous.integrable_of_hasCompactSupport
    --> ⊢ Continuous fun x => FT δ R1 R2 R3 R4 k (x i) * ψ x ^ 2
    · exact hcontF.mul (hsmooth.continuous)
    --> ⊢ HasCompactSupport fun x => FT δ R1 R2 R3 R4 k (x i) * ψ x ^ 2
    · exact hcs2.mul_left
  --> ⊢ ∀ x ∈ tsupport fun x => ψ x ^ 2, DifferentiableAt ℝ (fun x => FT δ R1 R2 R3 R4 k (x i)) x
  · intro x _
    --> x : Fin N → Space;  a✝ : x ∈ tsupport fun x => ψ x ^ 2
    exact FT_diff δ R1 R2 R3 R4 k hδ (x i) |>.comp x ((ContinuousLinearMap.proj i : (Fin N → Space) →L[ℝ] Space).differentiableAt)
  --> ⊢ ∀ x ∈ tsupport fun x => FT δ R1 R2 R3 R4 k (x i), DifferentiableAt ℝ (fun x => ψ x ^ 2) x
  · intro x _
    --> x : Fin N → Space;  a✝ : x ∈ tsupport fun x => FT δ R1 R2 R3 R4 k (x i)
    exact (hsmooth.differentiable (by simp)) x

lemma H_delta2 {N : ℕ} (ψ : (Fin N → Space) → ℝ) (hψ : ContDiff ℝ (⊤ : ℕ∞) ψ) (hψc : HasCompactSupport ψ)
    (i : Fin N) (R1 R2 R3 R4 : Space) (δ : ℝ) (hδ : 0 < δ) :
    ∫ x, ψ x ^ 2 * ((∑ k : Fin 3, divT δ R1 R2 R3 R4 k k (x i)) - ∑ k : Fin 3, FT δ R1 R2 R3 R4 k (x i) ^ 2) / 2
      ≤ ∫ x, (∑ k : Fin 3, (fderiv ℝ ψ x (Pi.single i (EuclideanSpace.single k (1:ℝ))))^2 / 2) := by
  have hsmooth : ContDiff ℝ (⊤ : ℕ∞) (fun x => ψ x ^ 2) := hψ.pow 2
  have hdiff : Differentiable ℝ ψ := hψ.differentiable (by simp)
  have hcs2 : HasCompactSupport (fun x => ψ x ^ 2) := hψc.comp_left (g := fun t : ℝ => t ^ 2) (by simp)
  have ha_cont : ∀ k : Fin 3, Continuous (fun x => fderiv ℝ ψ x (Pi.single i (EuclideanSpace.single k (1:ℝ)))) :=
    fun k => ((hψ.continuous_fderiv (by simp)).clm_apply continuous_const)
  have ha_cs : ∀ k : Fin 3, HasCompactSupport (fun x => fderiv ℝ ψ x (Pi.single i (EuclideanSpace.single k (1:ℝ)))) :=
    fun k => HasCompactSupport.fderiv_apply ℝ hψc _
  have hD_cont : ∀ k : Fin 3, Continuous (fun x => fderiv ℝ (fun x => ψ x ^ 2) x (Pi.single i (EuclideanSpace.single k (1:ℝ)))) :=
    fun k => ((hsmooth.continuous_fderiv (by simp)).clm_apply continuous_const)
  have hD_cs : ∀ k : Fin 3, HasCompactSupport (fun x => fderiv ℝ (fun x => ψ x ^ 2) x (Pi.single i (EuclideanSpace.single k (1:ℝ)))) :=
    fun k => HasCompactSupport.fderiv_apply ℝ hcs2 _
  have hF_cont : ∀ k : Fin 3, Continuous (fun x : Fin N → Space => FT δ R1 R2 R3 R4 k (x i)) :=
    fun k => (cont_FT δ R1 R2 R3 R4 k hδ).comp ((continuous_apply i))
  have hV_cont : ∀ k : Fin 3, Continuous (fun x : Fin N → Space => divT δ R1 R2 R3 R4 k k (x i)) :=
    fun k => (cont_divT δ R1 R2 R3 R4 k k hδ).comp ((continuous_apply i))
  have hsq_cont : Continuous (fun x : Fin N → Space => ψ x ^ 2) := hsmooth.continuous
  -- pointwise identity
  have key : ∀ x : Fin N → Space,
      ∑ k : Fin 3, (fderiv ℝ ψ x (Pi.single i (EuclideanSpace.single k (1:ℝ))))^2
        + ∑ k : Fin 3, FT δ R1 R2 R3 R4 k (x i) * fderiv ℝ (fun x => ψ x ^ 2) x (Pi.single i (EuclideanSpace.single k (1:ℝ)))
        + ψ x ^ 2 * ∑ k : Fin 3, FT δ R1 R2 R3 R4 k (x i) ^ 2
      = ∑ k : Fin 3, (fderiv ℝ ψ x (Pi.single i (EuclideanSpace.single k (1:ℝ)))
          + ψ x * FT δ R1 R2 R3 R4 k (x i)) ^ 2 := by
    intro x
    --> x : Fin N → Space
    rw [Finset.mul_sum, ← Finset.sum_add_distrib, ← Finset.sum_add_distrib]
    --> ⊢ ∑ x_1, ((fderiv ℝ ψ x) (Pi.single i (EuclideanSpace.single x_1 1)) ^ 2 + FT δ R1 R2 R3 R4 x_1 (x i) * (fderiv ℝ (fun x => ψ x ^ 2) x) (Pi.single i (EuclideanSpace.single x_1 1)) + ψ x ^ 2 * FT δ R1 R2 R3 R4 x_1 (x i) ^ 2) = …
    apply Finset.sum_congr rfl
    --> ⊢ ∀ x_1 ∈ Finset.univ, … + … = ((fderiv ℝ ψ x) (Pi.single i (EuclideanSpace.single x_1 1)) + ψ x * FT δ R1 R2 R3 R4 x_1 (x i)) ^ 2
    intro k _
    --> k : Fin 3;  a✝ : k ∈ Finset.univ
    --> ⊢ (fderiv ℝ ψ x) (Pi.single i (EuclideanSpace.single k 1)) ^ 2 + FT δ R1 R2 R3 R4 k (x i) * (fderiv ℝ (fun x => ψ x ^ 2) x) (Pi.single i (EuclideanSpace.single k 1)) + ψ x ^ 2 * FT δ R1 R2 R3 R4 k (x i) ^ 2 = ((fderiv ℝ ψ x) (Pi.single i (EuclideanSpace.single k 1)) + ψ x * FT δ R1 R2 R3 R4 k (x i)) ^ 2
    rw [deriv_sq_apply hdiff x]
    --> ⊢ … + FT δ R1 R2 R3 R4 k (x i) * (2 * ψ x * …) + ψ x ^ 2 * FT δ R1 R2 R3 R4 k (x i) ^ 2 = ((fderiv ℝ ψ x) (Pi.single i (EuclideanSpace.single k 1)) + ψ x * FT δ R1 R2 R3 R4 k (x i)) ^ 2
    ring
  have hnonneg : 0 ≤ ∫ x : Fin N → Space, (∑ k : Fin 3, (fderiv ℝ ψ x (Pi.single i (EuclideanSpace.single k (1:ℝ))))^2
        + ∑ k : Fin 3, FT δ R1 R2 R3 R4 k (x i) * fderiv ℝ (fun x => ψ x ^ 2) x (Pi.single i (EuclideanSpace.single k (1:ℝ)))
        + ψ x ^ 2 * ∑ k : Fin 3, FT δ R1 R2 R3 R4 k (x i) ^ 2) := by
    apply integral_nonneg
    --> ⊢ 0 ≤ fun x => …
    intro x
    --> x : Fin N → Space  ⊢ 0 x ≤ (fun x => …) x
    dsimp only
    --> ⊢ 0 x ≤ ∑ k, (fderiv ℝ ψ x) (Pi.single i (EuclideanSpace.single k 1)) ^ 2 + ∑ k, FT δ R1 R2 R3 R4 k (x i) * (fderiv ℝ (fun x => ψ x ^ 2) x) (Pi.single i (EuclideanSpace.single k 1)) + ψ x ^ 2 * ∑ k, FT δ R1 R2 R3 R4 k (x i) ^ 2
    rw [key x]
    --> ⊢ 0 x ≤ ∑ k, ((fderiv ℝ ψ x) (Pi.single i (EuclideanSpace.single k 1)) + ψ x * FT δ R1 R2 R3 R4 k (x i)) ^ 2
    exact Finset.sum_nonneg fun k _ => sq_nonneg _
  -- integrability
  have hI1 : Integrable (fun x : Fin N → Space => ∑ k : Fin 3, (fderiv ℝ ψ x (Pi.single i (EuclideanSpace.single k (1:ℝ))))^2) := by
    apply integrable_finset_sum
    --> ⊢ ∀ i_1 ∈ Finset.univ, Integrable (fun a => (fderiv ℝ ψ a) (Pi.single i (EuclideanSpace.single i_1 1)) ^ 2) volume
    intro k _
    --> k : Fin 3;  a✝ : k ∈ Finset.univ
    --> ⊢ Integrable (fun a => (fderiv ℝ ψ a) (Pi.single i (EuclideanSpace.single k 1)) ^ 2) volume
    apply Continuous.integrable_of_hasCompactSupport
    --> ⊢ Continuous fun a => (fderiv ℝ ψ a) (Pi.single i (EuclideanSpace.single k 1)) ^ 2
    · exact (ha_cont k).pow 2
    --> ⊢ HasCompactSupport fun a => (fderiv ℝ ψ a) (Pi.single i (EuclideanSpace.single k 1)) ^ 2
    · exact (ha_cs k).comp_left (g := fun t : ℝ => t ^ 2) (by simp)
  have hI2 : Integrable (fun x : Fin N → Space => ∑ k : Fin 3, FT δ R1 R2 R3 R4 k (x i) * fderiv ℝ (fun x => ψ x ^ 2) x (Pi.single i (EuclideanSpace.single k (1:ℝ)))) := by
    apply integrable_finset_sum
    --> ⊢ ∀ i_1 ∈ Finset.univ, Integrable (fun a => FT δ R1 R2 R3 R4 i_1 (a i) * (fderiv ℝ (fun x => ψ x ^ 2) a) (Pi.single i (EuclideanSpace.single i_1 1))) volume
    intro k _
    --> k : Fin 3;  a✝ : k ∈ Finset.univ
    --> ⊢ Integrable (fun a => FT δ R1 R2 R3 R4 k (a i) * (fderiv ℝ (fun x => ψ x ^ 2) a) (Pi.single i (EuclideanSpace.single k 1))) volume
    apply Continuous.integrable_of_hasCompactSupport
    --> ⊢ Continuous fun a => …
    · exact (hF_cont k).mul (hD_cont k)
    --> ⊢ HasCompactSupport fun a => …
    · exact (hD_cs k).mul_left
  have hI3 : Integrable (fun x : Fin N → Space => ψ x ^ 2 * ∑ k : Fin 3, FT δ R1 R2 R3 R4 k (x i) ^ 2) := by
    apply Continuous.integrable_of_hasCompactSupport
    --> ⊢ Continuous fun x => ψ x ^ 2 * ∑ k, FT δ R1 R2 R3 R4 k (x i) ^ 2
    · exact hsq_cont.mul (continuous_finset_sum _ fun k _ => ((hF_cont k).pow 2))
    --> ⊢ HasCompactSupport fun x => ψ x ^ 2 * ∑ k, FT δ R1 R2 R3 R4 k (x i) ^ 2
    · exact hcs2.mul_right
  have e2 : ∫ x : Fin N → Space, ((∑ k : Fin 3, (fderiv ℝ ψ x (Pi.single i (EuclideanSpace.single k (1:ℝ))))^2
        + ∑ k : Fin 3, FT δ R1 R2 R3 R4 k (x i) * fderiv ℝ (fun x => ψ x ^ 2) x (Pi.single i (EuclideanSpace.single k (1:ℝ))))
        + ψ x ^ 2 * ∑ k : Fin 3, FT δ R1 R2 R3 R4 k (x i) ^ 2)
      = (∫ x : Fin N → Space, (∑ k : Fin 3, (fderiv ℝ ψ x (Pi.single i (EuclideanSpace.single k (1:ℝ))))^2
        + ∑ k : Fin 3, FT δ R1 R2 R3 R4 k (x i) * fderiv ℝ (fun x => ψ x ^ 2) x (Pi.single i (EuclideanSpace.single k (1:ℝ)))))
        + ∫ x : Fin N → Space, ψ x ^ 2 * ∑ k : Fin 3, FT δ R1 R2 R3 R4 k (x i) ^ 2 :=
    integral_add (hI1.add hI2) hI3
  have e1 : ∫ x : Fin N → Space, (∑ k : Fin 3, (fderiv ℝ ψ x (Pi.single i (EuclideanSpace.single k (1:ℝ))))^2
        + ∑ k : Fin 3, FT δ R1 R2 R3 R4 k (x i) * fderiv ℝ (fun x => ψ x ^ 2) x (Pi.single i (EuclideanSpace.single k (1:ℝ))))
      = (∫ x : Fin N → Space, ∑ k : Fin 3, (fderiv ℝ ψ x (Pi.single i (EuclideanSpace.single k (1:ℝ))))^2)
        + ∫ x : Fin N → Space, ∑ k : Fin 3, FT δ R1 R2 R3 R4 k (x i) * fderiv ℝ (fun x => ψ x ^ 2) x (Pi.single i (EuclideanSpace.single k (1:ℝ))) :=
    integral_add hI1 hI2
  have hsplit : ∫ x : Fin N → Space, (∑ k : Fin 3, (fderiv ℝ ψ x (Pi.single i (EuclideanSpace.single k (1:ℝ))))^2
        + ∑ k : Fin 3, FT δ R1 R2 R3 R4 k (x i) * fderiv ℝ (fun x => ψ x ^ 2) x (Pi.single i (EuclideanSpace.single k (1:ℝ)))
        + ψ x ^ 2 * ∑ k : Fin 3, FT δ R1 R2 R3 R4 k (x i) ^ 2)
      = (∫ x : Fin N → Space, ∑ k : Fin 3, (fderiv ℝ ψ x (Pi.single i (EuclideanSpace.single k (1:ℝ))))^2)
        + (∫ x : Fin N → Space, ∑ k : Fin 3, FT δ R1 R2 R3 R4 k (x i) * fderiv ℝ (fun x => ψ x ^ 2) x (Pi.single i (EuclideanSpace.single k (1:ℝ))))
        + ∫ x : Fin N → Space, ψ x ^ 2 * ∑ k : Fin 3, FT δ R1 R2 R3 R4 k (x i) ^ 2 := by
    rw [e2, e1]
  have hIBP : ∫ x : Fin N → Space, ∑ k : Fin 3, FT δ R1 R2 R3 R4 k (x i) * fderiv ℝ (fun x => ψ x ^ 2) x (Pi.single i (EuclideanSpace.single k (1:ℝ)))
      = - ∫ x : Fin N → Space, ∑ k : Fin 3, divT δ R1 R2 R3 R4 k k (x i) * ψ x ^ 2 := by
    have s1 : ∫ x : Fin N → Space, ∑ k : Fin 3, FT δ R1 R2 R3 R4 k (x i) * fderiv ℝ (fun x => ψ x ^ 2) x (Pi.single i (EuclideanSpace.single k (1:ℝ)))
        = ∑ k : Fin 3, ∫ x : Fin N → Space, FT δ R1 R2 R3 R4 k (x i) * fderiv ℝ (fun x => ψ x ^ 2) x (Pi.single i (EuclideanSpace.single k (1:ℝ))) :=
      integral_finset_sum _ (fun k _ => ((hF_cont k).mul (hD_cont k)).integrable_of_hasCompactSupport ((hD_cs k).mul_left))
    have s2 : ∫ x : Fin N → Space, ∑ k : Fin 3, divT δ R1 R2 R3 R4 k k (x i) * ψ x ^ 2
        = ∑ k : Fin 3, ∫ x : Fin N → Space, divT δ R1 R2 R3 R4 k k (x i) * ψ x ^ 2 :=
      integral_finset_sum _ (fun k _ => ((hV_cont k).mul hsq_cont).integrable_of_hasCompactSupport (hcs2.mul_left))
    rw [s1, s2]
    --> ⊢ ∑ k, ∫ (x : Fin N → Space), … = -∑ k, ∫ (x : Fin N → Space), …
    rw [← Finset.sum_neg_distrib]
    --> ⊢ … = ∑ x, -∫ (x_1 : Fin N → Space), divT δ R1 R2 R3 R4 x x (x_1 i) * ψ x_1 ^ 2
    apply Finset.sum_congr rfl
    --> ⊢ ∀ x ∈ Finset.univ, ∫ (x_1 : Fin N → Space), FT δ R1 R2 R3 R4 x (x_1 i) * (fderiv ℝ (fun x => ψ x ^ 2) x_1) (Pi.single i (EuclideanSpace.single x 1)) = …
    intro k _
    --> k : Fin 3;  a✝ : k ∈ Finset.univ
    --> ⊢ ∫ (x : Fin N → Space), FT δ R1 R2 R3 R4 k (x i) * (fderiv ℝ (fun x => ψ x ^ 2) x) (Pi.single i (EuclideanSpace.single k 1)) = -∫ (x : Fin N → Space), divT δ R1 R2 R3 R4 k k (x i) * ψ x ^ 2
    exact ibp_FT ψ hψ hψc i R1 R2 R3 R4 δ hδ k
  have hsplit2 : ∫ x : Fin N → Space, ψ x ^ 2 * ((∑ k : Fin 3, divT δ R1 R2 R3 R4 k k (x i)) - ∑ k : Fin 3, FT δ R1 R2 R3 R4 k (x i) ^ 2) / 2
      = ((∫ x : Fin N → Space, ∑ k : Fin 3, divT δ R1 R2 R3 R4 k k (x i) * ψ x ^ 2) - ∫ x : Fin N → Space, ψ x ^ 2 * ∑ k : Fin 3, FT δ R1 R2 R3 R4 k (x i) ^ 2) / 2 := by
    have hA : Integrable (fun x : Fin N → Space => ∑ k : Fin 3, divT δ R1 R2 R3 R4 k k (x i) * ψ x ^ 2) := by
      apply integrable_finset_sum
      --> ⊢ ∀ i_1 ∈ Finset.univ, Integrable (fun a => divT δ R1 R2 R3 R4 i_1 i_1 (a i) * ψ a ^ 2) volume
      intro k _
      --> k : Fin 3;  a✝ : k ∈ Finset.univ
      --> ⊢ Integrable (fun a => divT δ R1 R2 R3 R4 k k (a i) * ψ a ^ 2) volume
      exact ((hV_cont k).mul hsq_cont).integrable_of_hasCompactSupport (hcs2.mul_left)
    rw [← integral_sub hA hI3, ← integral_div]
    --> ⊢ … = ∫ (a : Fin N → Space), (∑ k, divT δ R1 R2 R3 R4 k k (a i) * ψ a ^ 2 - ψ a ^ 2 * ∑ k, FT δ R1 R2 R3 R4 k (a i) ^ 2) / 2
    congr 1
    --> ⊢ (fun x => …) = fun a => …
    funext x
    --> x : Fin N → Space
    --> ⊢ … = (∑ k, divT δ R1 R2 R3 R4 k k (x i) * ψ x ^ 2 - ψ x ^ 2 * ∑ k, FT δ R1 R2 R3 R4 k (x i) ^ 2) / 2
    have h1 : ∑ k : Fin 3, divT δ R1 R2 R3 R4 k k (x i) * ψ x ^ 2 = ψ x ^ 2 * ∑ k : Fin 3, divT δ R1 R2 R3 R4 k k (x i) := by
      rw [Finset.mul_sum]; apply Finset.sum_congr rfl; intros; /-> x✝ : Fin 3;  a✝ : x✝ ∈ Finset.univ  ⊢ divT δ R1 R2 R3 R4 x✝ x✝ (x i) * ψ x ^ 2 = ψ x ^ 2 * divT δ R1 R2 R3 R4 x✝ x✝ (x i) -/ ring
    rw [h1]
    --> ⊢ … = (ψ x ^ 2 * ∑ k, divT δ R1 R2 R3 R4 k k (x i) - …) / 2
    ring
  have hsplit3 : ∫ x : Fin N → Space, (∑ k : Fin 3, (fderiv ℝ ψ x (Pi.single i (EuclideanSpace.single k (1:ℝ))))^2 / 2)
      = (∫ x : Fin N → Space, ∑ k : Fin 3, (fderiv ℝ ψ x (Pi.single i (EuclideanSpace.single k (1:ℝ))))^2) / 2 := by
    rw [← integral_div]
    --> ⊢ … = ∫ (a : Fin N → Space), (∑ k, (fderiv ℝ ψ a) … ^ 2) / 2
    congr 1
    --> ⊢ (fun x => …) = fun a => …
    funext x
    --> x : Fin N → Space  ⊢ … = (∑ k, (fderiv ℝ ψ x) … ^ 2) / 2
    rw [Finset.sum_div]
  rw [hsplit2, hsplit3]
  --> ⊢ ((∫ (x : Fin N → Space), ∑ k, divT δ R1 R2 R3 R4 k k (x i) * ψ x ^ 2) - ∫ (x : Fin N → Space), ψ x ^ 2 * ∑ k, FT δ R1 R2 R3 R4 k (x i) ^ 2) / 2 ≤ (∫ (x : Fin N → Space), ∑ k, …) / 2
  rw [hsplit, hIBP] at hnonneg
  --> hnonneg : 0 ≤ ((∫ (x : Fin N → Space), …) + -∫ (x : Fin N → Space), ∑ k, divT δ R1 R2 R3 R4 k k (x i) * ψ x ^ 2) + ∫ (x : Fin N → Space), …
  linarith

lemma sum_divn (Z : ℝ) (R : Space) (δ : ℝ) (y : Space) :
    ∑ k : Fin 3, divn Z R δ k k y
      = Z * (3 * hh (Real.sqrt (‖y - R‖ ^ 2 + δ ^ 2)) + ‖y - R‖ ^ 2 * hhp (Real.sqrt (‖y - R‖ ^ 2 + δ ^ 2))
          / Real.sqrt (‖y - R‖ ^ 2 + δ ^ 2)) := by
  have hsumsq : ∑ k : Fin 3, (y - R) k * (y - R) k = ‖y - R‖ ^ 2 := by
    rw [EuclideanSpace.norm_sq_eq]
    --> ⊢ ∑ k, (y - R).ofLp k * (y - R).ofLp k = ∑ i, ‖(y - R).ofLp i‖ ^ 2
    simp [Real.norm_eq_abs, sq_abs, sq]
  have e1 : ∀ k : Fin 3, divn Z R δ k k y
      = Z * hh (Real.sqrt (‖y - R‖ ^ 2 + δ ^ 2)) + Z * (hhp (Real.sqrt (‖y - R‖ ^ 2 + δ ^ 2)) / Real.sqrt (‖y - R‖ ^ 2 + δ ^ 2)) * ((y - R) k * (y - R) k) := by
    intro k
    --> k : Fin 3
    unfold divn
    --> ⊢ Z * ((if k = k then 1 else 0) * hh √(‖y - R‖ ^ 2 + δ ^ 2) + (y - R).ofLp k * hhp √(‖y - R‖ ^ 2 + δ ^ 2) * ((y - R).ofLp k / √(‖y - R‖ ^ 2 + δ ^ 2))) = …
    simp only [if_true]
    --> ⊢ Z * (1 * hh √(‖y - R‖ ^ 2 + δ ^ 2) + …) = …
    ring
  rw [Finset.sum_congr rfl (fun k _ => e1 k), Finset.sum_add_distrib, ← Finset.mul_sum, ← Finset.mul_sum, hsumsq]
  --> ⊢ Z * ∑ i, hh √(‖y - R‖ ^ 2 + δ ^ 2) + Z * (hhp √(‖y - R‖ ^ 2 + δ ^ 2) / √(‖y - R‖ ^ 2 + δ ^ 2)) * ‖y - R‖ ^ 2 = …
  simp only [Finset.sum_const, Finset.card_univ, Fintype.card_fin, nsmul_eq_mul]
  --> ⊢ Z * (↑3 * hh √(‖y - R‖ ^ 2 + δ ^ 2)) + … = …
  push_cast
  --> ⊢ Z * (3 * hh √(‖y - R‖ ^ 2 + δ ^ 2)) + … = …
  ring

lemma abs_Fn_le (Z : ℝ) (R : Space) (δ : ℝ) (k : Fin 3) (y : Space) (hZ : 0 ≤ Z) (hδ : 0 < δ) :
    |Fn Z R δ k y| ≤ Z := by
  unfold Fn
  --> ⊢ |Z * ((y - R).ofLp k * hh √(‖y - R‖ ^ 2 + δ ^ 2))| ≤ Z
  set s := Real.sqrt (‖y - R‖ ^ 2 + δ ^ 2) with hsdef
  --> ⊢ |Z * ((y - R).ofLp k * hh s)| ≤ Z
  have hs : 0 < s := sqrt_pos_aux R y hδ
  have hrs : ‖y - R‖ ≤ s := by
    rw [hsdef]
    --> ⊢ ‖y - R‖ ≤ √(‖y - R‖ ^ 2 + δ ^ 2)
    calc ‖y - R‖ = Real.sqrt (‖y - R‖ ^ 2) := (Real.sqrt_sq (norm_nonneg _)).symm
      _ ≤ Real.sqrt (‖y - R‖ ^ 2 + δ ^ 2) := Real.sqrt_le_sqrt (by nlinarith)
  have hk : |(y - R) k| ≤ s := by
    have := PiLp.norm_apply_le (y - R) k
    --> this : ‖(y - R).ofLp k‖ ≤ ‖y - R‖
    rw [Real.norm_eq_abs] at this
    --> this : |(y - R).ofLp k| ≤ ‖y - R‖
    linarith
  have hh' : |hh s| ≤ 1 / s := by
    unfold hh
    --> ⊢ |Real.exp (-s) / s| ≤ 1 / s
    rw [abs_div, abs_of_pos hs, abs_of_pos (Real.exp_pos _)]
    --> ⊢ Real.exp (-s) / s ≤ 1 / s
    apply div_le_div_of_nonneg_right _ hs.le
    --> ⊢ Real.exp (-s) ≤ 1
    rw [Real.exp_le_one_iff]; /-> ⊢ -s ≤ 0 -/ linarith
  rw [abs_mul, abs_of_nonneg hZ, abs_mul]
  --> ⊢ Z * (|(y - R).ofLp k| * |hh s|) ≤ Z
  calc Z * (|(y - R) k| * |hh s|) ≤ Z * (s * (1 / s)) := by
        apply mul_le_mul_of_nonneg_left _ hZ
        --> ⊢ |(y - R).ofLp k| * |hh s| ≤ s * (1 / s)
        exact mul_le_mul hk hh' (abs_nonneg _) hs.le
    _ = Z := by field_simp

lemma abs_FT_le (δ : ℝ) (R1 R2 R3 R4 : Space) (k : Fin 3) (y : Space) (hδ : 0 < δ) :
    |FT δ R1 R2 R3 R4 k y| ≤ 18 := by
  unfold FT
  --> ⊢ |Fn 8 R1 δ k y + Fn 1 R2 δ k y + Fn 8 R3 δ k y + Fn 1 R4 δ k y| ≤ 18
  have a1 := abs_Fn_le 8 R1 δ k y (by norm_num) hδ
  --> a1 : |Fn 8 R1 δ k y| ≤ 8
  have a2 := abs_Fn_le 1 R2 δ k y (by norm_num) hδ
  --> a2 : |Fn 1 R2 δ k y| ≤ 1
  have a3 := abs_Fn_le 8 R3 δ k y (by norm_num) hδ
  --> a3 : |Fn 8 R3 δ k y| ≤ 8
  have a4 := abs_Fn_le 1 R4 δ k y (by norm_num) hδ
  --> a4 : |Fn 1 R4 δ k y| ≤ 1
  calc |Fn 8 R1 δ k y + Fn 1 R2 δ k y + Fn 8 R3 δ k y + Fn 1 R4 δ k y|
      ≤ |Fn 8 R1 δ k y + Fn 1 R2 δ k y + Fn 8 R3 δ k y| + |Fn 1 R4 δ k y| := abs_add_le _ _
    _ ≤ |Fn 8 R1 δ k y + Fn 1 R2 δ k y| + |Fn 8 R3 δ k y| + |Fn 1 R4 δ k y| := by
        gcongr; /-> ⊢ |Fn 8 R1 δ k y + Fn 1 R2 δ k y + Fn 8 R3 δ k y| ≤ |Fn 8 R1 δ k y + Fn 1 R2 δ k y| + |Fn 8 R3 δ k y| -/ exact abs_add_le _ _
    _ ≤ |Fn 8 R1 δ k y| + |Fn 1 R2 δ k y| + |Fn 8 R3 δ k y| + |Fn 1 R4 δ k y| := by
        gcongr; /-> ⊢ |Fn 8 R1 δ k y + Fn 1 R2 δ k y| ≤ |Fn 8 R1 δ k y| + |Fn 1 R2 δ k y| -/ exact abs_add_le _ _
    _ ≤ 18 := by linarith

lemma sum_divT_eq (δ : ℝ) (R1 R2 R3 R4 : Space) (y : Space) :
    ∑ k : Fin 3, divT δ R1 R2 R3 R4 k k y
      = 8 * (3 * hh (Real.sqrt (‖y - R1‖ ^ 2 + δ ^ 2)) + ‖y - R1‖ ^ 2 * hhp (Real.sqrt (‖y - R1‖ ^ 2 + δ ^ 2))
          / Real.sqrt (‖y - R1‖ ^ 2 + δ ^ 2))
        + 1 * (3 * hh (Real.sqrt (‖y - R2‖ ^ 2 + δ ^ 2)) + ‖y - R2‖ ^ 2 * hhp (Real.sqrt (‖y - R2‖ ^ 2 + δ ^ 2))
          / Real.sqrt (‖y - R2‖ ^ 2 + δ ^ 2))
        + 8 * (3 * hh (Real.sqrt (‖y - R3‖ ^ 2 + δ ^ 2)) + ‖y - R3‖ ^ 2 * hhp (Real.sqrt (‖y - R3‖ ^ 2 + δ ^ 2))
          / Real.sqrt (‖y - R3‖ ^ 2 + δ ^ 2))
        + 1 * (3 * hh (Real.sqrt (‖y - R4‖ ^ 2 + δ ^ 2)) + ‖y - R4‖ ^ 2 * hhp (Real.sqrt (‖y - R4‖ ^ 2 + δ ^ 2))
          / Real.sqrt (‖y - R4‖ ^ 2 + δ ^ 2)) := by
  unfold divT
  --> ⊢ ∑ k, (divn 8 R1 δ k k y + divn 1 R2 δ k k y + divn 8 R3 δ k k y + divn 1 R4 δ k k y) = …
  simp only [Finset.sum_add_distrib]
  --> ⊢ ∑ x, divn 8 R1 δ x x y + ∑ x, divn 1 R2 δ x x y + ∑ x, divn 8 R3 δ x x y + ∑ x, divn 1 R4 δ x x y = …
  rw [sum_divn, sum_divn, sum_divn, sum_divn]

lemma abs_diag_bound (r s : ℝ) (hr : 0 < r) (hrs : r ≤ s) :
    |3 * hh s + r ^ 2 * hhp s / s| ≤ 4 / r + 1 := by
  have hs : 0 < s := lt_of_lt_of_le hr hrs
  have e : 3 * hh s + r ^ 2 * hhp s / s = Real.exp (-s) * (3 / s - r ^ 2 / s ^ 2 - r ^ 2 / s ^ 3) := by
    unfold hh hhp; field_simp; /-> ⊢ 3 * s ^ 2 + r ^ 2 * (-s - 1) = s * (3 * s - r ^ 2) - r ^ 2 -/ ring
  rw [e, abs_mul, abs_of_nonneg (Real.exp_pos _).le]
  --> ⊢ Real.exp (-s) * |3 / s - r ^ 2 / s ^ 2 - r ^ 2 / s ^ 3| ≤ 4 / r + 1
  have hE1 : Real.exp (-s) ≤ 1 := by rw [Real.exp_le_one_iff]; linarith
  have ha0 : 0 ≤ r ^ 2 / s ^ 2 := by positivity
  have ha1 : r ^ 2 / s ^ 2 ≤ 1 := by rw [div_le_one (by positivity)]; /-> ⊢ r ^ 2 ≤ s ^ 2 -/ nlinarith
  have hb0 : 0 ≤ r ^ 2 / s ^ 3 := by positivity
  have hb1 : r ^ 2 / s ^ 3 ≤ 1 / r := by
    rw [div_le_div_iff₀ (by positivity) hr]; /-> ⊢ r ^ 2 * r ≤ 1 * s ^ 3 -/ nlinarith [mul_pos hs hr]
  have hc1 : 3 / s ≤ 3 / r := div_le_div_of_nonneg_left (by norm_num) hr hrs
  have hmid : |3 / s - r ^ 2 / s ^ 2 - r ^ 2 / s ^ 3| ≤ 4 / r + 1 := by
    rw [abs_le]; constructor
    --> ⊢ -(4 / r + 1) ≤ 3 / s - r ^ 2 / s ^ 2 - r ^ 2 / s ^ 3
    · have : 4 / r = 3 / r + 1 / r := by ring
      have h3 : 0 ≤ 1 / r := by positivity
      linarith [show 3 / s ≥ 0 by positivity]
    --> ⊢ 3 / s - r ^ 2 / s ^ 2 - r ^ 2 / s ^ 3 ≤ 4 / r + 1
    · have : 4 / r = 3 / r + 1 / r := by ring
      have h3 : 0 ≤ 1 / r := by positivity
      linarith
  calc Real.exp (-s) * |3 / s - r ^ 2 / s ^ 2 - r ^ 2 / s ^ 3| ≤ 1 * (4 / r + 1) :=
        mul_le_mul hE1 hmid (abs_nonneg _) (by norm_num)
    _ = 4 / r + 1 := one_mul _


lemma exp_neg_two_seven : Real.exp (-2.7) ≤ 0.0676 := by
  have h : (∑ i ∈ Finset.range 9, (2.7:ℝ) ^ i / (Nat.factorial i : ℝ)) ≤ Real.exp 2.7 :=
    Real.sum_le_exp_of_nonneg (by norm_num) 9
  have h2 : (14.8:ℝ) ≤ ∑ i ∈ Finset.range 9, (2.7:ℝ) ^ i / (Nat.factorial i : ℝ) := by
    simp [Finset.sum_range_succ, Nat.factorial]
    --> ⊢ 14.8 ≤ 1 + 2.7 + 2.7 ^ 2 / 2 + 2.7 ^ 3 / 6 + 2.7 ^ 4 / 24 + 2.7 ^ 5 / 120 + 2.7 ^ 6 / 720 + 2.7 ^ 7 / 5040 + 2.7 ^ 8 / 40320
    norm_num
  have hpos : 0 < Real.exp 2.7 := Real.exp_pos _
  rw [Real.exp_neg]
  --> ⊢ (Real.exp 2.7)⁻¹ ≤ 676e-4
  rw [inv_le_comm₀ hpos (by norm_num)]
  --> ⊢ 676e-4⁻¹ ≤ Real.exp 2.7
  linarith

lemma exp_bound_Tsum (r1 r2 r3 r4 : ℝ) (h1 : 0 ≤ r1) (h2 : 0 ≤ r2) (h3 : 0 ≤ r3) (h4 : 0 ≤ r4)
    (hd : 2.7 ≤ r1 + r3) :
    8 * Real.exp (-r1) + 1 * Real.exp (-r2) + 8 * Real.exp (-r3) + 1 * Real.exp (-r4) ≤ 10.55 := by
  have hA : Real.exp (-r1) + Real.exp (-r3) ≤ 1 + Real.exp (-(r1 + r3)) := by
    have a1 : Real.exp (-r1) ≤ 1 := by rw [Real.exp_le_one_iff]; /-> ⊢ -r1 ≤ 0 -/ linarith
    have a3 : Real.exp (-r3) ≤ 1 := by rw [Real.exp_le_one_iff]; /-> ⊢ -r3 ≤ 0 -/ linarith
    have e1 : Real.exp (-r1) * Real.exp (-r3) = Real.exp (-(r1 + r3)) := by
      rw [← Real.exp_add]; /-> ⊢ Real.exp (-r1 + -r3) = Real.exp (-(r1 + r3)) -/ ring_nf
    nlinarith [mul_nonneg (sub_nonneg.2 a1) (sub_nonneg.2 a3)]
  have hB : Real.exp (-(r1 + r3)) ≤ 0.0676 := by
    calc Real.exp (-(r1 + r3)) ≤ Real.exp (-2.7) := Real.exp_le_exp.2 (by linarith)
      _ ≤ 0.0676 := exp_neg_two_seven
  have hC : Real.exp (-r2) ≤ 1 := by rw [Real.exp_le_one_iff]; /-> ⊢ -r2 ≤ 0 -/ linarith
  have hD : Real.exp (-r4) ≤ 1 := by rw [Real.exp_le_one_iff]; /-> ⊢ -r4 ≤ 0 -/ linarith
  nlinarith


lemma sqrt0_aux (R y : Space) : Real.sqrt (‖y - R‖ ^ 2 + 0 ^ 2) = ‖y - R‖ := by
  simp [Real.sqrt_sq (norm_nonneg _)]

lemma form_div0 (r : ℝ) (hr : 0 < r) :
    3 * hh r + r ^ 2 * hhp r / r = Real.exp (-r) * (2 / r - 1) := by
  unfold hh hhp
  --> ⊢ 3 * (Real.exp (-r) / r) + r ^ 2 * (-Real.exp (-r) / r - Real.exp (-r) / r ^ 2) / r = Real.exp (-r) * (2 / r - 1)
  field_simp
  --> ⊢ 3 + (-r - 1) = 2 - r
  ring

lemma norm_term (Z r : ℝ) (R y : Space) (hZ : 0 < Z) (hr : 0 < r) (hy : ‖y - R‖ = r) :
    ‖(Z * hh r) • (y - R)‖ = Z * Real.exp (-r) := by
  rw [norm_smul, hy, Real.norm_eq_abs, abs_mul, abs_of_pos hZ]
  --> ⊢ Z * |hh r| * r = Z * Real.exp (-r)
  unfold hh
  --> ⊢ Z * |Real.exp (-r) / r| * r = Z * Real.exp (-r)
  rw [abs_div, abs_of_pos hr, abs_of_pos (Real.exp_pos _)]
  --> ⊢ Z * (Real.exp (-r) / r) * r = Z * Real.exp (-r)
  field_simp

lemma FT0_sq_le (R1 R2 R3 R4 y : Space) (hr1 : 0 < ‖y - R1‖) (hr2 : 0 < ‖y - R2‖)
    (hr3 : 0 < ‖y - R3‖) (hr4 : 0 < ‖y - R4‖) :
    ∑ k : Fin 3, FT 0 R1 R2 R3 R4 k y ^ 2 ≤
      (8 * Real.exp (-‖y - R1‖) + 1 * Real.exp (-‖y - R2‖) + 8 * Real.exp (-‖y - R3‖) + 1 * Real.exp (-‖y - R4‖)) ^ 2 := by
  set a1 : Space := (8 * hh ‖y - R1‖) • (y - R1) with ha1
  set a2 : Space := (1 * hh ‖y - R2‖) • (y - R2) with ha2
  set a3 : Space := (8 * hh ‖y - R3‖) • (y - R3) with ha3
  set a4 : Space := (1 * hh ‖y - R4‖) • (y - R4) with ha4
  set v : Space := a1 + a2 + a3 + a4 with hv
  have hcomp : ∀ k : Fin 3, FT 0 R1 R2 R3 R4 k y = v k := by
    intro k
    --> k : Fin 3
    unfold FT Fn
    --> ⊢ 8 * ((y - R1).ofLp k * hh √(‖y - R1‖ ^ 2 + 0 ^ 2)) + 1 * ((y - R2).ofLp k * hh √(‖y - R2‖ ^ 2 + 0 ^ 2)) + 8 * ((y - R3).ofLp k * hh √(‖y - R3‖ ^ 2 + 0 ^ 2)) + 1 * ((y - R4).ofLp k * hh √(‖y - R4‖ ^ 2 + 0 ^ 2)) = v.ofLp k
    rw [sqrt0_aux, sqrt0_aux, sqrt0_aux, sqrt0_aux]
    --> ⊢ 8 * ((y - R1).ofLp k * hh ‖y - R1‖) + 1 * ((y - R2).ofLp k * hh ‖y - R2‖) + 8 * ((y - R3).ofLp k * hh ‖y - R3‖) + 1 * ((y - R4).ofLp k * hh ‖y - R4‖) = v.ofLp k
    simp only [hv, ha1, ha2, ha3, ha4, PiLp.add_apply, PiLp.smul_apply, smul_eq_mul]
    --> ⊢ … = 8 * hh ‖y - R1‖ * (y - R1).ofLp k + 1 * hh ‖y - R2‖ * (y - R2).ofLp k + 8 * hh ‖y - R3‖ * (y - R3).ofLp k + 1 * hh ‖y - R4‖ * (y - R4).ofLp k
    ring
  have hsq : ∑ k : Fin 3, FT 0 R1 R2 R3 R4 k y ^ 2 = ‖v‖ ^ 2 := by
    rw [EuclideanSpace.norm_sq_eq]
    --> ⊢ ∑ k, FT 0 R1 R2 R3 R4 k y ^ 2 = ∑ i, ‖v.ofLp i‖ ^ 2
    apply Finset.sum_congr rfl
    --> ⊢ ∀ x ∈ Finset.univ, FT 0 R1 R2 R3 R4 x y ^ 2 = ‖v.ofLp x‖ ^ 2
    intro k _
    --> k : Fin 3;  a✝ : k ∈ Finset.univ  ⊢ FT 0 R1 R2 R3 R4 k y ^ 2 = ‖v.ofLp k‖ ^ 2
    rw [hcomp k, Real.norm_eq_abs, sq_abs]
  have hn1 : ‖a1‖ = 8 * Real.exp (-‖y - R1‖) := norm_term 8 _ R1 y (by norm_num) hr1 rfl
  have hn2 : ‖a2‖ = 1 * Real.exp (-‖y - R2‖) := norm_term 1 _ R2 y (by norm_num) hr2 rfl
  have hn3 : ‖a3‖ = 8 * Real.exp (-‖y - R3‖) := norm_term 8 _ R3 y (by norm_num) hr3 rfl
  have hn4 : ‖a4‖ = 1 * Real.exp (-‖y - R4‖) := norm_term 1 _ R4 y (by norm_num) hr4 rfl
  have htri : ‖v‖ ≤ ‖a1‖ + ‖a2‖ + ‖a3‖ + ‖a4‖ := by
    rw [hv]
    --> ⊢ ‖a1 + a2 + a3 + a4‖ ≤ ‖a1‖ + ‖a2‖ + ‖a3‖ + ‖a4‖
    calc ‖a1 + a2 + a3 + a4‖ ≤ ‖a1 + a2 + a3‖ + ‖a4‖ := norm_add_le _ _
      _ ≤ ‖a1 + a2‖ + ‖a3‖ + ‖a4‖ := by gcongr; /-> ⊢ ‖a1 + a2 + a3‖ ≤ ‖a1 + a2‖ + ‖a3‖ -/ exact norm_add_le _ _
      _ ≤ ‖a1‖ + ‖a2‖ + ‖a3‖ + ‖a4‖ := by gcongr; /-> ⊢ ‖a1 + a2‖ ≤ ‖a1‖ + ‖a2‖ -/ exact norm_add_le _ _
  have hT0 : 0 ≤ ‖v‖ := norm_nonneg _
  rw [hsq]
  --> ⊢ ‖v‖ ^ 2 ≤ …
  have : ‖v‖ ≤ 8 * Real.exp (-‖y - R1‖) + 1 * Real.exp (-‖y - R2‖) + 8 * Real.exp (-‖y - R3‖) + 1 * Real.exp (-‖y - R4‖) := by
    rw [← hn1, ← hn2, ← hn3, ← hn4]; /-> ⊢ ‖v‖ ≤ ‖a1‖ + ‖a2‖ + ‖a3‖ + ‖a4‖ -/ exact htri
  exact pow_le_pow_left₀ hT0 this 2


lemma exp_neg_three_three : Real.exp (-3.3) ≤ 0.04 := by
  have h : (∑ i ∈ Finset.range 10, (3.3:ℝ) ^ i / (Nat.factorial i : ℝ)) ≤ Real.exp 3.3 :=
    Real.sum_le_exp_of_nonneg (by norm_num) 10
  have h2 : (25:ℝ) ≤ ∑ i ∈ Finset.range 10, (3.3:ℝ) ^ i / (Nat.factorial i : ℝ) := by
    simp [Finset.sum_range_succ, Nat.factorial]
    --> ⊢ 25 ≤ 1 + 3.3 + 3.3 ^ 2 / 2 + 3.3 ^ 3 / 6 + 3.3 ^ 4 / 24 + 3.3 ^ 5 / 120 + 3.3 ^ 6 / 720 + 3.3 ^ 7 / 5040 + 3.3 ^ 8 / 40320 + 3.3 ^ 9 / 362880
    norm_num
  have hpos : 0 < Real.exp 3.3 := Real.exp_pos _
  rw [Real.exp_neg]
  --> ⊢ (Real.exp 3.3)⁻¹ ≤ 4e-2
  rw [inv_le_comm₀ hpos (by norm_num)]
  --> ⊢ 4e-2⁻¹ ≤ Real.exp 3.3
  linarith

lemma exp_bound_Tsum2 (r1 r2 r3 r4 : ℝ) (h1 : 0 ≤ r1) (h2 : 0 ≤ r2) (h3 : 0 ≤ r3) (h4 : 0 ≤ r4)
    (hd : 2.7 ≤ r1 + r3) (hd' : 3.3 ≤ r2 + r4) :
    8 * Real.exp (-r1) + 1 * Real.exp (-r2) + 8 * Real.exp (-r3) + 1 * Real.exp (-r4) ≤ 9.6 := …  -- left out, as it's much like another proof


lemma exp_neg_one_35 : Real.exp (-1.35) ≤ 0.26 := …  -- left out, as it's much like another proof

lemma G_tail (r : ℝ) (hr : 1.35 ≤ r) :
    (1 - Real.exp (-r)) / r + Real.exp (-r) / 2 ≤ 0.88 := by
  have hr0 : 0 < r := by linarith
  have e1 : Real.exp (-r) ≤ Real.exp (-1.35) := Real.exp_le_exp.2 (by linarith)
  have e2 := exp_neg_one_35
  --> e2 : Real.exp (-1.35) ≤ 0.26
  have e3 : 0 ≤ Real.exp (-r) := (Real.exp_pos _).le
  have a1 : (1 - Real.exp (-r)) / r ≤ 1 / r := by
    apply div_le_div_of_nonneg_right _ hr0.le
    --> ⊢ 1 - Real.exp (-r) ≤ 1
    linarith
  have a2 : 1 / r ≤ 1 / 1.35 := one_div_le_one_div_of_le (by norm_num) hr
  have a3 : (1:ℝ) / 1.35 ≤ 0.7408 := by norm_num
  linarith

lemma G_le (r : ℝ) (hr : 0 < r) :
    (1 - Real.exp (-r)) / r + Real.exp (-r) / 2 ≤ 1.5 := by
  have q : (1 - Real.exp (-r)) / r ≤ 1 := by
    rw [div_le_one hr]; /-> ⊢ 1 - Real.exp (-r) ≤ r -/ linarith [Real.add_one_le_exp (-r)]
  have e : Real.exp (-r) ≤ 1 := by rw [Real.exp_le_one_iff]; /-> ⊢ -r ≤ 0 -/ linarith
  linarith

lemma pair_G (a b : ℝ) (ha : 0 < a) (hb : 0 < b) (hab : 2.7 ≤ a + b) :
    ((1 - Real.exp (-a)) / a + Real.exp (-a) / 2) + ((1 - Real.exp (-b)) / b + Real.exp (-b) / 2) ≤ 2.38 := by
  rcases le_total 1.35 a with h | h
  --> h : 1.35 ≤ a
  · have := G_tail a h
    --> this : (1 - Real.exp (-a)) / a + Real.exp (-a) / 2 ≤ 0.88
    have := G_le b hb
    --> this : (1 - Real.exp (-b)) / b + Real.exp (-b) / 2 ≤ 1.5
    linarith
  --> h : a ≤ 1.35
  · have hb' : 1.35 ≤ b := by linarith
    have := G_tail b hb'
    --> this : (1 - Real.exp (-b)) / b + Real.exp (-b) / 2 ≤ 0.88
    have := G_le a ha
    --> this : (1 - Real.exp (-a)) / a + Real.exp (-a) / 2 ≤ 1.5
    linarith

lemma L_pointwise (y R1 R2 R3 R4 : Space) (hr1 : 0 < ‖y - R1‖) (hr2 : 0 < ‖y - R2‖)
    (hr3 : 0 < ‖y - R3‖) (hr4 : 0 < ‖y - R4‖) (hd : 2.7 ≤ ‖R1 - R3‖) (hd' : 3.3 ≤ ‖R2 - R4‖) :
    (∑ k : Fin 3, divT 0 R1 R2 R3 R4 k k y) / 2 - (∑ k : Fin 3, FT 0 R1 R2 R3 R4 k y ^ 2) / 2
      - (8 / ‖y - R1‖ + 1 / ‖y - R2‖ + 8 / ‖y - R3‖ + 1 / ‖y - R4‖) ≥ -68 := by
  have hsum := sum_divT_eq 0 R1 R2 R3 R4 y
  simp only [sqrt0_aux] at hsum
  --> hsum : ∑ k, divT 0 R1 R2 R3 R4 k k y = 8 * (3 * hh ‖y - R1‖ + ‖y - R1‖ ^ 2 * hhp ‖y - R1‖ / ‖y - R1‖) + 1 * (3 * hh ‖y - R2‖ + ‖y - R2‖ ^ 2 * hhp ‖y - R2‖ / ‖y - R2‖) + 8 * (3 * hh ‖y - R3‖ + ‖y - R3‖ ^ 2 * hhp ‖y - R3‖ / ‖y - R3‖) + 1 * (3 * hh ‖y - R4‖ + ‖y - R4‖ ^ 2 * hhp ‖y - R4‖ / ‖y - R4‖)
  rw [hsum, form_div0 _ hr1, form_div0 _ hr2, form_div0 _ hr3, form_div0 _ hr4]
  --> ⊢ (8 * (Real.exp (-‖y - R1‖) * (2 / ‖y - R1‖ - 1)) + 1 * (Real.exp (-‖y - R2‖) * (2 / ‖y - R2‖ - 1)) + 8 * (Real.exp (-‖y - R3‖) * (2 / ‖y - R3‖ - 1)) + 1 * (Real.exp (-‖y - R4‖) * (2 / ‖y - R4‖ - 1))) / 2 - (∑ k, FT 0 R1 R2 R3 R4 k y ^ 2) / 2 - … ≥ -68
  have hT := FT0_sq_le R1 R2 R3 R4 y hr1 hr2 hr3 hr4
  --> hT : ∑ k, FT 0 R1 R2 R3 R4 k y ^ 2 ≤ (8 * Real.exp (-‖y - R1‖) + 1 * Real.exp (-‖y - R2‖) + 8 * Real.exp (-‖y - R3‖) + 1 * Real.exp (-‖y - R4‖)) ^ 2
  have hnum := exp_bound_Tsum2 ‖y - R1‖ ‖y - R2‖ ‖y - R3‖ ‖y - R4‖ hr1.le hr2.le hr3.le hr4.le (by
    --> ⊢ 2.7 ≤ ‖y - R1‖ + ‖y - R3‖
    have h1 : ‖R1 - R3‖ ≤ ‖R1 - y‖ + ‖y - R3‖ := by
      rw [show R1 - R3 = (R1 - y) + (y - R3) by abel]
      --> ⊢ ‖R1 - y + (y - R3)‖ ≤ ‖R1 - y‖ + ‖y - R3‖
      exact norm_add_le _ _
    rw [norm_sub_rev R1 y] at h1
    --> h1 : ‖R1 - R3‖ ≤ ‖y - R1‖ + ‖y - R3‖
    linarith) (by
    --> ⊢ 3.3 ≤ ‖y - R2‖ + ‖y - R4‖
    have h1 : ‖R2 - R4‖ ≤ ‖R2 - y‖ + ‖y - R4‖ := by
      rw [show R2 - R4 = (R2 - y) + (y - R4) by abel]
      --> ⊢ ‖R2 - y + (y - R4)‖ ≤ ‖R2 - y‖ + ‖y - R4‖
      exact norm_add_le _ _
    rw [norm_sub_rev R2 y] at h1
    --> h1 : ‖R2 - R4‖ ≤ ‖y - R2‖ + ‖y - R4‖
    linarith)
  --> hnum : 8 * Real.exp (-‖y - R1‖) + 1 * Real.exp (-‖y - R2‖) + 8 * Real.exp (-‖y - R3‖) + 1 * Real.exp (-‖y - R4‖) ≤ 9.6
  have hT0 : 0 ≤ 8 * Real.exp (-‖y - R1‖) + 1 * Real.exp (-‖y - R2‖) + 8 * Real.exp (-‖y - R3‖) + 1 * Real.exp (-‖y - R4‖) := by
    have := Real.exp_pos (-‖y - R1‖); have := Real.exp_pos (-‖y - R2‖)
    --> this✝ : 0 < Real.exp (-‖y - R1‖);  this : 0 < Real.exp (-‖y - R2‖)
    have := Real.exp_pos (-‖y - R3‖); have := Real.exp_pos (-‖y - R4‖)
    --> this✝ : 0 < Real.exp (-‖y - R3‖);  this : 0 < Real.exp (-‖y - R4‖)
    positivity
  have q1 : (1 - Real.exp (-‖y - R1‖)) / ‖y - R1‖ ≤ 1 := by
    rw [div_le_one hr1]; /-> ⊢ 1 - Real.exp (-‖y - R1‖) ≤ ‖y - R1‖ -/ linarith [Real.add_one_le_exp (-‖y - R1‖)]
  have q2 : (1 - Real.exp (-‖y - R2‖)) / ‖y - R2‖ ≤ 1 := by
    rw [div_le_one hr2]; /-> ⊢ 1 - Real.exp (-‖y - R2‖) ≤ ‖y - R2‖ -/ linarith [Real.add_one_le_exp (-‖y - R2‖)]
  have q3 : (1 - Real.exp (-‖y - R3‖)) / ‖y - R3‖ ≤ 1 := by
    rw [div_le_one hr3]; /-> ⊢ 1 - Real.exp (-‖y - R3‖) ≤ ‖y - R3‖ -/ linarith [Real.add_one_le_exp (-‖y - R3‖)]
  have q4 : (1 - Real.exp (-‖y - R4‖)) / ‖y - R4‖ ≤ 1 := by
    rw [div_le_one hr4]; /-> ⊢ 1 - Real.exp (-‖y - R4‖) ≤ ‖y - R4‖ -/ linarith [Real.add_one_le_exp (-‖y - R4‖)]
  have e1 : Real.exp (-‖y - R1‖) ≤ 1 := by rw [Real.exp_le_one_iff]; /-> ⊢ -‖y - R1‖ ≤ 0 -/ linarith
  have e2 : Real.exp (-‖y - R2‖) ≤ 1 := by rw [Real.exp_le_one_iff]; /-> ⊢ -‖y - R2‖ ≤ 0 -/ linarith
  have e3 : Real.exp (-‖y - R3‖) ≤ 1 := by rw [Real.exp_le_one_iff]; /-> ⊢ -‖y - R3‖ ≤ 0 -/ linarith
  have e4 : Real.exp (-‖y - R4‖) ≤ 1 := by rw [Real.exp_le_one_iff]; /-> ⊢ -‖y - R4‖ ≤ 0 -/ linarith
  have f1 : 8 * (Real.exp (-‖y - R1‖) * (2 / ‖y - R1‖ - 1)) / 2 - 8 / ‖y - R1‖
      = -8 * ((1 - Real.exp (-‖y - R1‖)) / ‖y - R1‖ + Real.exp (-‖y - R1‖) / 2) := by
    field_simp; /-> ⊢ Real.exp (-‖y - R1‖) * (2 - ‖y - R1‖) - 2 = -(2 * (1 - Real.exp (-‖y - R1‖)) + ‖y - R1‖ * Real.exp (-‖y - R1‖)) -/ ring
  have f2 : 1 * (Real.exp (-‖y - R2‖) * (2 / ‖y - R2‖ - 1)) / 2 - 1 / ‖y - R2‖
      = -1 * ((1 - Real.exp (-‖y - R2‖)) / ‖y - R2‖ + Real.exp (-‖y - R2‖) / 2) := by
    field_simp; /-> ⊢ Real.exp (-‖y - R2‖) * (2 - ‖y - R2‖) - 2 = -(2 * (1 - Real.exp (-‖y - R2‖)) + ‖y - R2‖ * Real.exp (-‖y - R2‖)) -/ ring
  have f3 : 8 * (Real.exp (-‖y - R3‖) * (2 / ‖y - R3‖ - 1)) / 2 - 8 / ‖y - R3‖
      = -8 * ((1 - Real.exp (-‖y - R3‖)) / ‖y - R3‖ + Real.exp (-‖y - R3‖) / 2) := by
    field_simp; /-> ⊢ Real.exp (-‖y - R3‖) * (2 - ‖y - R3‖) - 2 = -(2 * (1 - Real.exp (-‖y - R3‖)) + ‖y - R3‖ * Real.exp (-‖y - R3‖)) -/ ring
  have f4 : 1 * (Real.exp (-‖y - R4‖) * (2 / ‖y - R4‖ - 1)) / 2 - 1 / ‖y - R4‖
      = -1 * ((1 - Real.exp (-‖y - R4‖)) / ‖y - R4‖ + Real.exp (-‖y - R4‖) / 2) := by
    field_simp; /-> ⊢ Real.exp (-‖y - R4‖) * (2 - ‖y - R4‖) - 2 = -(2 * (1 - Real.exp (-‖y - R4‖)) + ‖y - R4‖ * Real.exp (-‖y - R4‖)) -/ ring
  have hsq : (8 * Real.exp (-‖y - R1‖) + 1 * Real.exp (-‖y - R2‖) + 8 * Real.exp (-‖y - R3‖) + 1 * Real.exp (-‖y - R4‖)) ^ 2 ≤ 9.6 ^ 2 := by
    apply pow_le_pow_left₀ hT0 hnum
  have tri13 : ‖R1 - R3‖ ≤ ‖y - R1‖ + ‖y - R3‖ := by
    calc ‖R1 - R3‖ = ‖(R1 - y) + (y - R3)‖ := by congr 1; /-> ⊢ R1 - R3 = R1 - y + (y - R3) -/ abel
      _ ≤ ‖R1 - y‖ + ‖y - R3‖ := norm_add_le _ _
      _ = ‖y - R1‖ + ‖y - R3‖ := by rw [norm_sub_rev R1 y]
  have tri24 : ‖R2 - R4‖ ≤ ‖y - R2‖ + ‖y - R4‖ := by
    calc ‖R2 - R4‖ = ‖(R2 - y) + (y - R4)‖ := by congr 1; /-> ⊢ R2 - R4 = R2 - y + (y - R4) -/ abel
      _ ≤ ‖R2 - y‖ + ‖y - R4‖ := norm_add_le _ _
      _ = ‖y - R2‖ + ‖y - R4‖ := by rw [norm_sub_rev R2 y]
  have hP13 := pair_G ‖y - R1‖ ‖y - R3‖ hr1 hr3 (by linarith)
  --> hP13 : (1 - Real.exp (-‖y - R1‖)) / ‖y - R1‖ + Real.exp (-‖y - R1‖) / 2 + ((1 - Real.exp (-‖y - R3‖)) / ‖y - R3‖ + Real.exp (-‖y - R3‖) / 2) ≤ 2.38
  have hP24 := pair_G ‖y - R2‖ ‖y - R4‖ hr2 hr4 (by linarith)
  --> hP24 : (1 - Real.exp (-‖y - R2‖)) / ‖y - R2‖ + Real.exp (-‖y - R2‖) / 2 + ((1 - Real.exp (-‖y - R4‖)) / ‖y - R4‖ + Real.exp (-‖y - R4‖) / 2) ≤ 2.38
  nlinarith [hP13, hP24, hsq, f1, f2, f3, f4, hT]

lemma cont_divn_delta (Z : ℝ) (R y : Space) (k m : Fin 3) (hr : 0 < ‖y - R‖) :
    ContinuousAt (fun δ : ℝ => divn Z R δ k m y) 0 := by
  unfold divn
  --> ⊢ ContinuousAt (fun δ => Z * ((if k = m then 1 else 0) * hh √(‖y - R‖ ^ 2 + δ ^ 2) + (y - R).ofLp k * hhp √(‖y - R‖ ^ 2 + δ ^ 2) * ((y - R).ofLp m / √(‖y - R‖ ^ 2 + δ ^ 2)))) 0
  have hsq : ContinuousAt (fun δ : ℝ => Real.sqrt (‖y - R‖ ^ 2 + δ ^ 2)) 0 :=
    (Real.continuous_sqrt.comp (continuous_const.add (continuous_id.pow 2))).continuousAt
  have hs0 : Real.sqrt (‖y - R‖ ^ 2 + (0:ℝ) ^ 2) = ‖y - R‖ := sqrt0_aux R y
  have hh0 : ContinuousAt hh (Real.sqrt (‖y - R‖ ^ 2 + (0:ℝ) ^ 2)) := by
    rw [hs0]; /-> ⊢ ContinuousAt hh ‖y - R‖ -/ exact (hasDerivAt_hh _ hr.ne').continuousAt
  have hhp0 : ContinuousAt hhp (Real.sqrt (‖y - R‖ ^ 2 + (0:ℝ) ^ 2)) := by
    rw [hs0]; /-> ⊢ ContinuousAt hhp ‖y - R‖ -/ exact hhp_cont _ hr.ne'
  have hH := ContinuousAt.comp (g := hh) (f := fun δ : ℝ => Real.sqrt (‖y - R‖ ^ 2 + δ ^ 2)) hh0 hsq
  --> hH : ContinuousAt (hh ∘ fun δ => √(‖y - R‖ ^ 2 + δ ^ 2)) 0
  have hHp := ContinuousAt.comp (g := hhp) (f := fun δ : ℝ => Real.sqrt (‖y - R‖ ^ 2 + δ ^ 2)) hhp0 hsq
  --> hHp : ContinuousAt (hhp ∘ fun δ => √(‖y - R‖ ^ 2 + δ ^ 2)) 0
  have hne : Real.sqrt (‖y - R‖ ^ 2 + (0:ℝ) ^ 2) ≠ 0 := by rw [hs0]; /-> ⊢ ‖y - R‖ ≠ 0 -/ exact hr.ne'
  have hdiv : ContinuousAt (fun δ : ℝ => (y - R) m / Real.sqrt (‖y - R‖ ^ 2 + δ ^ 2)) 0 :=
    continuousAt_const.div hsq hne
  exact continuousAt_const.mul ((continuousAt_const.mul hH).add ((continuousAt_const.mul hHp).mul hdiv))

lemma cont_Fn_delta (Z : ℝ) (R y : Space) (k : Fin 3) (hr : 0 < ‖y - R‖) :
    ContinuousAt (fun δ : ℝ => Fn Z R δ k y) 0 := by
  unfold Fn
  --> ⊢ ContinuousAt (fun δ => Z * ((y - R).ofLp k * hh √(‖y - R‖ ^ 2 + δ ^ 2))) 0
  have hsq : ContinuousAt (fun δ : ℝ => Real.sqrt (‖y - R‖ ^ 2 + δ ^ 2)) 0 :=
    (Real.continuous_sqrt.comp (continuous_const.add (continuous_id.pow 2))).continuousAt
  have hs0 : Real.sqrt (‖y - R‖ ^ 2 + (0:ℝ) ^ 2) = ‖y - R‖ := sqrt0_aux R y
  have hh0 : ContinuousAt hh (Real.sqrt (‖y - R‖ ^ 2 + (0:ℝ) ^ 2)) := by
    rw [hs0]; exact (hasDerivAt_hh _ hr.ne').continuousAt
  have hH := ContinuousAt.comp (g := hh) (f := fun δ : ℝ => Real.sqrt (‖y - R‖ ^ 2 + δ ^ 2)) hh0 hsq
  --> hH : ContinuousAt (hh ∘ fun δ => √(‖y - R‖ ^ 2 + δ ^ 2)) 0
  exact continuousAt_const.mul (continuousAt_const.mul hH)

lemma tendsto_A (δ0 : ℝ) (R1 R2 R3 R4 : Space) (y : Space) (h1 : 0 < ‖y - R1‖) (h2 : 0 < ‖y - R2‖)
    (h3 : 0 < ‖y - R3‖) (h4 : 0 < ‖y - R4‖) :
    Filter.Tendsto (fun δ : ℝ => ∑ k : Fin 3, divT δ R1 R2 R3 R4 k k y) (nhds 0)
      (nhds (∑ k : Fin 3, divT 0 R1 R2 R3 R4 k k y)) := by
  apply tendsto_finset_sum
  --> ⊢ ∀ i ∈ Finset.univ, Filter.Tendsto (fun b => divT b R1 R2 R3 R4 i i y) (nhds 0) (nhds (divT 0 R1 R2 R3 R4 i i y))
  intro k _
  --> k : Fin 3;  a✝ : k ∈ Finset.univ
  --> ⊢ Filter.Tendsto (fun b => divT b R1 R2 R3 R4 k k y) (nhds 0) (nhds (divT 0 R1 R2 R3 R4 k k y))
  have c : ContinuousAt (fun δ : ℝ => divT δ R1 R2 R3 R4 k k y) 0 := by
    unfold divT
    --> ⊢ ContinuousAt (fun δ => divn 8 R1 δ k k y + divn 1 R2 δ k k y + divn 8 R3 δ k k y + divn 1 R4 δ k k y) 0
    exact (((cont_divn_delta 8 R1 y k k h1).add (cont_divn_delta 1 R2 y k k h2)).add
      (cont_divn_delta 8 R3 y k k h3)).add (cont_divn_delta 1 R4 y k k h4)
  exact c.tendsto

lemma tendsto_B (R1 R2 R3 R4 : Space) (y : Space) (h1 : 0 < ‖y - R1‖) (h2 : 0 < ‖y - R2‖)
    (h3 : 0 < ‖y - R3‖) (h4 : 0 < ‖y - R4‖) :
    Filter.Tendsto (fun δ : ℝ => ∑ k : Fin 3, FT δ R1 R2 R3 R4 k y ^ 2) (nhds 0)
      (nhds (∑ k : Fin 3, FT 0 R1 R2 R3 R4 k y ^ 2)) := by
  apply tendsto_finset_sum
  --> ⊢ ∀ i ∈ Finset.univ, Filter.Tendsto (fun b => FT b R1 R2 R3 R4 i y ^ 2) (nhds 0) (nhds (FT 0 R1 R2 R3 R4 i y ^ 2))
  intro k _
  --> k : Fin 3;  a✝ : k ∈ Finset.univ
  --> ⊢ Filter.Tendsto (fun b => FT b R1 R2 R3 R4 k y ^ 2) (nhds 0) (nhds (FT 0 R1 R2 R3 R4 k y ^ 2))
  have c : ContinuousAt (fun δ : ℝ => FT δ R1 R2 R3 R4 k y) 0 := by
    unfold FT
    --> ⊢ ContinuousAt (fun δ => Fn 8 R1 δ k y + Fn 1 R2 δ k y + Fn 8 R3 δ k y + Fn 1 R4 δ k y) 0
    exact (((cont_Fn_delta 8 R1 y k h1).add (cont_Fn_delta 1 R2 y k h2)).add
      (cont_Fn_delta 8 R3 y k h3)).add (cont_Fn_delta 1 R4 y k h4)
  exact (c.pow 2).tendsto

lemma cont_Gf (ψ : (Fin 18 → Space) → ℝ) (hψ : ContDiff ℝ (⊤ : ℕ∞) ψ) (i : Fin 18) (R1 R2 R3 R4 : Space)
    (δ : ℝ) (hδ : 0 < δ) :
    Continuous (fun x : Fin 18 → Space => ψ x ^ 2 * ((∑ k : Fin 3, divT δ R1 R2 R3 R4 k k (x i)) - ∑ k : Fin 3, FT δ R1 R2 R3 R4 k (x i) ^ 2) / 2) := by
  apply Continuous.div_const
  --> ⊢ Continuous fun x => ψ x ^ 2 * (∑ k, divT δ R1 R2 R3 R4 k k (x i) - ∑ k, FT δ R1 R2 R3 R4 k (x i) ^ 2)
  apply Continuous.mul ((hψ.continuous).pow 2)
  --> ⊢ Continuous fun x => ∑ k, divT δ R1 R2 R3 R4 k k (x i) - ∑ k, FT δ R1 R2 R3 R4 k (x i) ^ 2
  apply Continuous.sub
  --> ⊢ Continuous fun x => ∑ k, divT δ R1 R2 R3 R4 k k (x i)
  · exact continuous_finset_sum _ fun k _ => (cont_divT δ R1 R2 R3 R4 k k hδ).comp (continuous_apply i)
  --> ⊢ Continuous fun x => ∑ k, FT δ R1 R2 R3 R4 k (x i) ^ 2
  · exact continuous_finset_sum _ fun k _ => ((cont_FT δ R1 R2 R3 R4 k hδ).comp (continuous_apply i)).pow 2

lemma abs_comb (D1 D2 D3 D4 b1 b2 b3 b4 : ℝ) (h1 : |D1| ≤ b1) (h2 : |D2| ≤ b2) (h3 : |D3| ≤ b3) (h4 : |D4| ≤ b4) :
    |8 * D1 + 1 * D2 + 8 * D3 + 1 * D4| ≤ 8 * b1 + 1 * b2 + 8 * b3 + 1 * b4 := by
  have e1 : |8 * D1| ≤ 8 * b1 := by rw [abs_mul]; norm_num; /-> ⊢ |D1| ≤ b1 -/ linarith
  have e2 : |1 * D2| ≤ 1 * b2 := by rw [abs_mul]; norm_num; /-> ⊢ |D2| ≤ b2 -/ linarith
  have e3 : |8 * D3| ≤ 8 * b3 := by rw [abs_mul]; norm_num; /-> ⊢ |D3| ≤ b3 -/ linarith
  have e4 : |1 * D4| ≤ 1 * b4 := by rw [abs_mul]; norm_num; /-> ⊢ |D4| ≤ b4 -/ linarith
  have := abs_add_le (8 * D1 + 1 * D2 + 8 * D3) (1 * D4)
  --> this : |8 * D1 + 1 * D2 + 8 * D3 + 1 * D4| ≤ |8 * D1 + 1 * D2 + 8 * D3| + |1 * D4|
  have := abs_add_le (8 * D1 + 1 * D2) (8 * D3)
  --> this : |8 * D1 + 1 * D2 + 8 * D3| ≤ |8 * D1 + 1 * D2| + |8 * D3|
  have := abs_add_le (8 * D1) (1 * D2)
  --> this : |8 * D1 + 1 * D2| ≤ |8 * D1| + |1 * D2|
  linarith

lemma bound_Gf (δ : ℝ) (R1 R2 R3 R4 y : Space) (hδ : 0 < δ) (h1 : 0 < ‖y - R1‖) (h2 : 0 < ‖y - R2‖)
    (h3 : 0 < ‖y - R3‖) (h4 : 0 < ‖y - R4‖) :
    |(∑ k : Fin 3, divT δ R1 R2 R3 R4 k k y) - ∑ k : Fin 3, FT δ R1 R2 R3 R4 k y ^ 2| / 2
      ≤ 2 * (8 * ‖y - R1‖⁻¹ + 1 * ‖y - R2‖⁻¹ + 8 * ‖y - R3‖⁻¹ + 1 * ‖y - R4‖⁻¹) + 495 := by
  have sq_ge : ∀ r : ℝ, 0 < r → ∀ s : ℝ, r ≤ s → ∀ r' : ℝ, r' = r → True := fun _ _ _ _ _ _ => trivial
  have hsq : ∀ r : ℝ, 0 < r → ∀ δ : ℝ, 0 < δ → r ≤ Real.sqrt (r ^ 2 + δ ^ 2) := by
    intro r hr δ hδ
    --> hδ✝ : 0 < δ✝;  r : ℝ;  hr : 0 < r
    calc r = Real.sqrt (r ^ 2) := (Real.sqrt_sq hr.le).symm
      _ ≤ Real.sqrt (r ^ 2 + δ ^ 2) := Real.sqrt_le_sqrt (by nlinarith)
  have s1 := abs_diag_bound ‖y - R1‖ (Real.sqrt (‖y - R1‖ ^ 2 + δ ^ 2)) h1 (hsq _ h1 δ hδ)
  --> s1 : |3 * hh √(‖y - R1‖ ^ 2 + δ ^ 2) + ‖y - R1‖ ^ 2 * hhp √(‖y - R1‖ ^ 2 + δ ^ 2) / √(‖y - R1‖ ^ 2 + δ ^ 2)| ≤ 4 / ‖y - R1‖ + 1
  have s2 := abs_diag_bound ‖y - R2‖ (Real.sqrt (‖y - R2‖ ^ 2 + δ ^ 2)) h2 (hsq _ h2 δ hδ)
  --> s2 : |3 * hh √(‖y - R2‖ ^ 2 + δ ^ 2) + ‖y - R2‖ ^ 2 * hhp √(‖y - R2‖ ^ 2 + δ ^ 2) / √(‖y - R2‖ ^ 2 + δ ^ 2)| ≤ 4 / ‖y - R2‖ + 1
  have s3 := abs_diag_bound ‖y - R3‖ (Real.sqrt (‖y - R3‖ ^ 2 + δ ^ 2)) h3 (hsq _ h3 δ hδ)
  --> s3 : |3 * hh √(‖y - R3‖ ^ 2 + δ ^ 2) + ‖y - R3‖ ^ 2 * hhp √(‖y - R3‖ ^ 2 + δ ^ 2) / √(‖y - R3‖ ^ 2 + δ ^ 2)| ≤ 4 / ‖y - R3‖ + 1
  have s4 := abs_diag_bound ‖y - R4‖ (Real.sqrt (‖y - R4‖ ^ 2 + δ ^ 2)) h4 (hsq _ h4 δ hδ)
  --> s4 : |3 * hh √(‖y - R4‖ ^ 2 + δ ^ 2) + ‖y - R4‖ ^ 2 * hhp √(‖y - R4‖ ^ 2 + δ ^ 2) / √(‖y - R4‖ ^ 2 + δ ^ 2)| ≤ 4 / ‖y - R4‖ + 1
  have hA : |∑ k : Fin 3, divT δ R1 R2 R3 R4 k k y|
      ≤ 8 * (4 / ‖y - R1‖ + 1) + 1 * (4 / ‖y - R2‖ + 1) + 8 * (4 / ‖y - R3‖ + 1) + 1 * (4 / ‖y - R4‖ + 1) := by
    rw [sum_divT_eq]
    exact abs_comb _ _ _ _ _ _ _ _ s1 s2 s3 s4
  have e1 : 4 / ‖y - R1‖ = 4 * ‖y - R1‖⁻¹ := by rw [div_eq_mul_inv]
  have e2 : 4 / ‖y - R2‖ = 4 * ‖y - R2‖⁻¹ := by rw [div_eq_mul_inv]
  have e3 : 4 / ‖y - R3‖ = 4 * ‖y - R3‖⁻¹ := by rw [div_eq_mul_inv]
  have e4 : 4 / ‖y - R4‖ = 4 * ‖y - R4‖⁻¹ := by rw [div_eq_mul_inv]
  have hFT : ∀ k : Fin 3, FT δ R1 R2 R3 R4 k y ^ 2 ≤ 324 := by
    intro k
    --> k : Fin 3
    have := abs_FT_le δ R1 R2 R3 R4 k y hδ
    --> this : |FT δ R1 R2 R3 R4 k y| ≤ 18
    have := abs_le.1 this
    --> this : -18 ≤ FT δ R1 R2 R3 R4 k y ∧ FT δ R1 R2 R3 R4 k y ≤ 18
    nlinarith
  have hB0 : 0 ≤ ∑ k : Fin 3, FT δ R1 R2 R3 R4 k y ^ 2 := Finset.sum_nonneg fun k _ => sq_nonneg _
  have hB1 : ∑ k : Fin 3, FT δ R1 R2 R3 R4 k y ^ 2 ≤ 972 := by
    have := hFT 0; have := hFT 1; have := hFT 2
    --> this✝¹ : FT δ R1 R2 R3 R4 0 y ^ 2 ≤ 324;  this✝ : FT δ R1 R2 R3 R4 1 y ^ 2 ≤ 324
    --> this : FT δ R1 R2 R3 R4 2 y ^ 2 ≤ 324
    rw [Fin.sum_univ_three]; /-> ⊢ FT δ R1 R2 R3 R4 0 y ^ 2 + FT δ R1 R2 R3 R4 1 y ^ 2 + FT δ R1 R2 R3 R4 2 y ^ 2 ≤ 972 -/ linarith
  calc |(∑ k : Fin 3, divT δ R1 R2 R3 R4 k k y) - ∑ k : Fin 3, FT δ R1 R2 R3 R4 k y ^ 2| / 2
      ≤ (|∑ k : Fin 3, divT δ R1 R2 R3 R4 k k y| + |∑ k : Fin 3, FT δ R1 R2 R3 R4 k y ^ 2|) / 2 := by
        gcongr; /-> ⊢ … ≤ |∑ k, divT δ R1 R2 R3 R4 k k y| + |∑ k, FT δ R1 R2 R3 R4 k y ^ 2| -/ exact abs_sub _ _
    _ ≤ 2 * (8 * ‖y - R1‖⁻¹ + 1 * ‖y - R2‖⁻¹ + 8 * ‖y - R3‖⁻¹ + 1 * ‖y - R4‖⁻¹) + 495 := by
        rw [abs_of_nonneg hB0]
        --> ⊢ (|∑ k, divT δ R1 R2 R3 R4 k k y| + ∑ k, FT δ R1 R2 R3 R4 k y ^ 2) / 2 ≤ …
        linarith

noncomputable def Gf (ψ : (Fin 18 → Space) → ℝ) (i : Fin 18) (R1 R2 R3 R4 : Space) (δ : ℝ) (x : Fin 18 → Space) : ℝ :=
  ψ x ^ 2 * ((∑ k : Fin 3, divT δ R1 R2 R3 R4 k k (x i)) - ∑ k : Fin 3, FT δ R1 R2 R3 R4 k (x i) ^ 2) / 2

lemma ae_ne_coord (i : Fin 18) (R : Space) : ∀ᵐ x : Fin 18 → Space ∂(volume : Measure (Fin 18 → Space)), x i ≠ R := by
  have h0 : (volume : Measure (Fin 18 → Space)) {x | x i = R} = 0 :=
    Measure.pi_hyperplane (fun _ : Fin 18 => (volume : Measure Space)) i R
  exact ae_iff.2 (by simpa using h0)

lemma H_limit2 (ψ : (Fin 18 → Space) → ℝ) (hψ : ContDiff ℝ (⊤ : ℕ∞) ψ) (hψc : HasCompactSupport ψ)
    (i : Fin 18) (R1 R2 R3 R4 : Space) :
    Integrable (fun x : Fin 18 → Space => ψ x ^ 2 * ((∑ k : Fin 3, divT 0 R1 R2 R3 R4 k k (x i)) - ∑ k : Fin 3, FT 0 R1 R2 R3 R4 k (x i) ^ 2) / 2) ∧
    ∫ x : Fin 18 → Space, ψ x ^ 2 * ((∑ k : Fin 3, divT 0 R1 R2 R3 R4 k k (x i)) - ∑ k : Fin 3, FT 0 R1 R2 R3 R4 k (x i) ^ 2) / 2
      ≤ ∫ x, (∑ k : Fin 3, (fderiv ℝ ψ x (Pi.single i (EuclideanSpace.single k (1:ℝ))))^2 / 2) := by
  have hcs2 : HasCompactSupport (fun x : Fin 18 → Space => ψ x ^ 2) := hψc.comp_left (g := fun t : ℝ => t ^ 2) (by simp)
  have hB_int : Integrable (fun x : Fin 18 → Space => 16 * (ψ x ^ 2 * ‖x i - R1‖⁻¹) + 2 * (ψ x ^ 2 * ‖x i - R2‖⁻¹)
      + 16 * (ψ x ^ 2 * ‖x i - R3‖⁻¹) + 2 * (ψ x ^ 2 * ‖x i - R4‖⁻¹) + 495 * ψ x ^ 2) := by
    have n1 := int_sq_div ψ hψ hψc i R1
    --> n1 : Integrable (fun x => ψ x ^ 2 * ‖x i - R1‖⁻¹) volume
    have n2 := int_sq_div ψ hψ hψc i R2
    --> n2 : Integrable (fun x => ψ x ^ 2 * ‖x i - R2‖⁻¹) volume
    have n3 := int_sq_div ψ hψ hψc i R3
    --> n3 : Integrable (fun x => ψ x ^ 2 * ‖x i - R3‖⁻¹) volume
    have n4 := int_sq_div ψ hψ hψc i R4
    --> n4 : Integrable (fun x => ψ x ^ 2 * ‖x i - R4‖⁻¹) volume
    have n0 := int_sq_fun ψ hψ hψc
    --> n0 : Integrable (fun x => ψ x ^ 2) volume
    exact ((((n1.const_mul 16).add (n2.const_mul 2)).add (n3.const_mul 16)).add (n4.const_mul 2)).add (n0.const_mul 495)
  have hS : ∀ᵐ x : Fin 18 → Space ∂(volume : Measure (Fin 18 → Space)),
      x i ≠ R1 ∧ x i ≠ R2 ∧ x i ≠ R3 ∧ x i ≠ R4 := by
    filter_upwards [ae_ne_coord i R1, ae_ne_coord i R2, ae_ne_coord i R3, ae_ne_coord i R4] with x h1 h2 h3 h4
    --> x : Fin 18 → Space;  h1 : x i ≠ R1;  h2 : x i ≠ R2;  h3 : x i ≠ R3;  h4 : x i ≠ R4
    exact ⟨h1, h2, h3, h4⟩
  have hlim : ∀ᵐ x : Fin 18 → Space ∂(volume : Measure (Fin 18 → Space)),
      Filter.Tendsto (fun δ => Gf ψ i R1 R2 R3 R4 δ x) (nhdsWithin 0 (Set.Ioi 0))
        (nhds (ψ x ^ 2 * ((∑ k : Fin 3, divT 0 R1 R2 R3 R4 k k (x i)) - ∑ k : Fin 3, FT 0 R1 R2 R3 R4 k (x i) ^ 2) / 2)) := by
    filter_upwards [hS] with x hx
    --> x : Fin 18 → Space;  hx : x i ≠ R1 ∧ x i ≠ R2 ∧ x i ≠ R3 ∧ x i ≠ R4
    have hr1 : 0 < ‖x i - R1‖ := norm_pos_iff.2 (sub_ne_zero.2 hx.1)
    have hr2 : 0 < ‖x i - R2‖ := norm_pos_iff.2 (sub_ne_zero.2 hx.2.1)
    have hr3 : 0 < ‖x i - R3‖ := norm_pos_iff.2 (sub_ne_zero.2 hx.2.2.1)
    have hr4 : 0 < ‖x i - R4‖ := norm_pos_iff.2 (sub_ne_zero.2 hx.2.2.2)
    have := ((((tendsto_A 0 R1 R2 R3 R4 (x i) hr1 hr2 hr3 hr4).sub
      (tendsto_B R1 R2 R3 R4 (x i) hr1 hr2 hr3 hr4)).const_mul (ψ x ^ 2)).div_const 2)
    --> this : Filter.Tendsto (fun a => ψ x ^ 2 * (∑ k, divT a R1 R2 R3 R4 k k (x i) - ∑ k, FT a R1 R2 R3 R4 k (x i) ^ 2) / 2) (nhds 0) (nhds (ψ x ^ 2 * (∑ k, divT 0 R1 R2 R3 R4 k k (x i) - ∑ k, FT 0 R1 R2 R3 R4 k (x i) ^ 2) / 2))
    exact this.mono_left nhdsWithin_le_nhds
  have hbd : ∀ δ : ℝ, 0 < δ → ∀ x : Fin 18 → Space, x i ≠ R1 → x i ≠ R2 → x i ≠ R3 → x i ≠ R4 →
      ‖Gf ψ i R1 R2 R3 R4 δ x‖ ≤ 16 * (ψ x ^ 2 * ‖x i - R1‖⁻¹) + 2 * (ψ x ^ 2 * ‖x i - R2‖⁻¹)
        + 16 * (ψ x ^ 2 * ‖x i - R3‖⁻¹) + 2 * (ψ x ^ 2 * ‖x i - R4‖⁻¹) + 495 * ψ x ^ 2 := by
    intro δ hδ x h1 h2 h3 h4
    --> δ : ℝ;  hδ : 0 < δ;  x : Fin 18 → Space;  h1 : x i ≠ R1;  h2 : x i ≠ R2;  h3 : x i ≠ R3
    --> h4 : x i ≠ R4
    have hr1 : 0 < ‖x i - R1‖ := norm_pos_iff.2 (sub_ne_zero.2 h1)
    have hr2 : 0 < ‖x i - R2‖ := norm_pos_iff.2 (sub_ne_zero.2 h2)
    have hr3 : 0 < ‖x i - R3‖ := norm_pos_iff.2 (sub_ne_zero.2 h3)
    have hr4 : 0 < ‖x i - R4‖ := norm_pos_iff.2 (sub_ne_zero.2 h4)
    have key := bound_Gf δ R1 R2 R3 R4 (x i) hδ hr1 hr2 hr3 hr4
    --> key : |∑ k, divT δ R1 R2 R3 R4 k k (x i) - ∑ k, FT δ R1 R2 R3 R4 k (x i) ^ 2| / 2 ≤ 2 * (8 * ‖x i - R1‖⁻¹ + 1 * ‖x i - R2‖⁻¹ + 8 * ‖x i - R3‖⁻¹ + 1 * ‖x i - R4‖⁻¹) + 495
    unfold Gf
    --> ⊢ ‖ψ x ^ 2 * (∑ k, divT δ R1 R2 R3 R4 k k (x i) - ∑ k, FT δ R1 R2 R3 R4 k (x i) ^ 2) / 2‖ ≤ …
    have e : ψ x ^ 2 * ((∑ k : Fin 3, divT δ R1 R2 R3 R4 k k (x i)) - ∑ k : Fin 3, FT δ R1 R2 R3 R4 k (x i) ^ 2) / 2
        = ψ x ^ 2 * (((∑ k : Fin 3, divT δ R1 R2 R3 R4 k k (x i)) - ∑ k : Fin 3, FT δ R1 R2 R3 R4 k (x i) ^ 2) / 2) := by ring
    rw [e, Real.norm_eq_abs, abs_mul, abs_of_nonneg (sq_nonneg _)]
    --> ⊢ ψ x ^ 2 * |… / 2| ≤ …
    calc ψ x ^ 2 * |((∑ k : Fin 3, divT δ R1 R2 R3 R4 k k (x i)) - ∑ k : Fin 3, FT δ R1 R2 R3 R4 k (x i) ^ 2) / 2|
        ≤ ψ x ^ 2 * (2 * (8 * ‖x i - R1‖⁻¹ + 1 * ‖x i - R2‖⁻¹ + 8 * ‖x i - R3‖⁻¹ + 1 * ‖x i - R4‖⁻¹) + 495) := by
          apply mul_le_mul_of_nonneg_left _ (sq_nonneg _)
          --> ⊢ |(∑ k, divT δ R1 R2 R3 R4 k k (x i) - ∑ k, FT δ R1 R2 R3 R4 k (x i) ^ 2) / 2| ≤ 2 * (8 * ‖x i - R1‖⁻¹ + 1 * ‖x i - R2‖⁻¹ + 8 * ‖x i - R3‖⁻¹ + 1 * ‖x i - R4‖⁻¹) + 495
          rw [abs_div, abs_two]
          --> ⊢ |∑ k, divT δ R1 R2 R3 R4 k k (x i) - ∑ k, FT δ R1 R2 R3 R4 k (x i) ^ 2| / 2 ≤ …
          exact key
      _ = 16 * (ψ x ^ 2 * ‖x i - R1‖⁻¹) + 2 * (ψ x ^ 2 * ‖x i - R2‖⁻¹)
        + 16 * (ψ x ^ 2 * ‖x i - R3‖⁻¹) + 2 * (ψ x ^ 2 * ‖x i - R4‖⁻¹) + 495 * ψ x ^ 2 := by ring
  have hmeasGf : ∀ᶠ δ in nhdsWithin 0 (Set.Ioi 0), AEStronglyMeasurable (Gf ψ i R1 R2 R3 R4 δ) volume := by
    refine Filter.eventually_of_mem self_mem_nhdsWithin (fun δ hδ => ?_)
    --> δ : ℝ;  hδ : δ ∈ Set.Ioi 0
    have hδ' : (0:ℝ) < δ := hδ
    exact (cont_Gf ψ hψ i R1 R2 R3 R4 δ hδ').aestronglyMeasurable
  have hbdE : ∀ᶠ δ in nhdsWithin 0 (Set.Ioi 0), ∀ᵐ x : Fin 18 → Space ∂(volume : Measure (Fin 18 → Space)),
      ‖Gf ψ i R1 R2 R3 R4 δ x‖ ≤ 16 * (ψ x ^ 2 * ‖x i - R1‖⁻¹) + 2 * (ψ x ^ 2 * ‖x i - R2‖⁻¹)
        + 16 * (ψ x ^ 2 * ‖x i - R3‖⁻¹) + 2 * (ψ x ^ 2 * ‖x i - R4‖⁻¹) + 495 * ψ x ^ 2 := by
    refine Filter.eventually_of_mem self_mem_nhdsWithin (fun δ hδ => ?_)
    --> δ : ℝ;  hδ : δ ∈ Set.Ioi 0
    have hδ' : (0:ℝ) < δ := hδ
    filter_upwards [hS] with x hx
    --> x : Fin 18 → Space;  hx : x i ≠ R1 ∧ x i ≠ R2 ∧ x i ≠ R3 ∧ x i ≠ R4
    exact hbd δ hδ' x hx.1 hx.2.1 hx.2.2.1 hx.2.2.2
  have hDCT := tendsto_integral_filter_of_dominated_convergence (μ := (volume : Measure (Fin 18 → Space)))
    (l := nhdsWithin 0 (Set.Ioi 0)) _ hmeasGf hbdE hB_int hlim
  --> hDCT : Filter.Tendsto (fun n => ∫ (a : Fin 18 → Space), Gf ψ i R1 R2 R3 R4 n a) (nhdsWithin 0 (Set.Ioi 0)) (nhds (∫ (a : Fin 18 → Space), ψ a ^ 2 * (∑ k, divT 0 R1 R2 R3 R4 k k (a i) - ∑ k, FT 0 R1 R2 R3 R4 k (a i) ^ 2) / 2))
  have hle : ∀ᶠ δ in nhdsWithin 0 (Set.Ioi 0), (∫ x, Gf ψ i R1 R2 R3 R4 δ x) ≤
      ∫ x, (∑ k : Fin 3, (fderiv ℝ ψ x (Pi.single i (EuclideanSpace.single k (1:ℝ))))^2 / 2) := by
    refine Filter.eventually_of_mem self_mem_nhdsWithin (fun δ hδ => ?_)
    --> δ : ℝ;  hδ : δ ∈ Set.Ioi 0
    have hδ' : (0:ℝ) < δ := hδ
    exact H_delta2 ψ hψ hψc i R1 R2 R3 R4 δ hδ'
  have hfint := le_of_tendsto hDCT hle
  -- integrability of the limit
  --> hfint : ∫ (a : Fin 18 → Space), ψ a ^ 2 * (∑ k, divT 0 R1 R2 R3 R4 k k (a i) - ∑ k, FT 0 R1 R2 R3 R4 k (a i) ^ 2) / 2 ≤ ∫ (x : Fin 18 → Space), ∑ k, (fderiv ℝ ψ x) (Pi.single i (EuclideanSpace.single k 1)) ^ 2 / 2
  have hmeasf : AEStronglyMeasurable (fun x : Fin 18 → Space => ψ x ^ 2 * ((∑ k : Fin 3, divT 0 R1 R2 R3 R4 k k (x i)) - ∑ k : Fin 3, FT 0 R1 R2 R3 R4 k (x i) ^ 2) / 2) (volume : Measure (Fin 18 → Space)) := by
    have hseq : Filter.Tendsto (fun m : ℕ => 1 / ((m : ℝ) + 1)) Filter.atTop (nhdsWithin 0 (Set.Ioi 0)) :=
      tendsto_nhdsWithin_iff.2 ⟨tendsto_one_div_add_atTop_nhds_zero_nat, Filter.Eventually.of_forall fun m => by
        --> m : ℕ  ⊢ 1 / (↑m + 1) ∈ Set.Ioi 0
        have : (0:ℝ) ≤ (m:ℝ) := Nat.cast_nonneg m
        show (0:ℝ) < 1 / ((m:ℝ) + 1)
        apply div_pos one_pos; /-> ⊢ 0 < ↑m + 1 -/ linarith⟩
    refine aestronglyMeasurable_of_tendsto_ae (u := Filter.atTop) (f := fun m : ℕ => Gf ψ i R1 R2 R3 R4 (1 / ((m : ℝ) + 1))) ?_ ?_
    --> ⊢ ∀ (i_1 : ℕ), AEStronglyMeasurable (Gf ψ i R1 R2 R3 R4 (1 / (↑i_1 + 1))) volume
    · intro m
      --> m : ℕ  ⊢ AEStronglyMeasurable (Gf ψ i R1 R2 R3 R4 (1 / (↑m + 1))) volume
      have : (0:ℝ) < 1 / ((m:ℝ) + 1) := by
        have : (0:ℝ) ≤ (m:ℝ) := Nat.cast_nonneg m
        apply div_pos one_pos; linarith
      exact (cont_Gf ψ hψ i R1 R2 R3 R4 _ this).aestronglyMeasurable
    --> ⊢ ∀ᵐ (x : Fin 18 → Space), Filter.Tendsto (fun n => Gf ψ i R1 R2 R3 R4 (1 / (↑n + 1)) x) Filter.atTop (nhds (… / 2))
    · filter_upwards [hlim] with x hx
      --> x : Fin 18 → Space
      --> hx : Filter.Tendsto (fun δ => Gf ψ i R1 R2 R3 R4 δ x) (nhdsWithin 0 (Set.Ioi 0)) (nhds (ψ x ^ 2 * (∑ k, divT 0 R1 R2 R3 R4 k k (x i) - ∑ k, FT 0 R1 R2 R3 R4 k (x i) ^ 2) / 2))
      exact hx.comp hseq
  have hfint' : Integrable (fun x : Fin 18 → Space => ψ x ^ 2 * ((∑ k : Fin 3, divT 0 R1 R2 R3 R4 k k (x i)) - ∑ k : Fin 3, FT 0 R1 R2 R3 R4 k (x i) ^ 2) / 2) := by
    refine Integrable.mono' hB_int hmeasf ?_
    --> ⊢ ∀ᵐ (a : Fin 18 → Space), ‖ψ a ^ 2 * (∑ k, divT 0 R1 R2 R3 R4 k k (a i) - ∑ k, FT 0 R1 R2 R3 R4 k (a i) ^ 2) / 2‖ ≤ 16 * (ψ a ^ 2 * ‖a i - R1‖⁻¹) + 2 * (ψ a ^ 2 * ‖a i - R2‖⁻¹) + 16 * (ψ a ^ 2 * ‖a i - R3‖⁻¹) + 2 * (ψ a ^ 2 * ‖a i - R4‖⁻¹) + 495 * ψ a ^ 2
    filter_upwards [hS, hlim] with x hx hlx
    --> x : Fin 18 → Space;  hx : x i ≠ R1 ∧ x i ≠ R2 ∧ x i ≠ R3 ∧ x i ≠ R4
    --> hlx : Filter.Tendsto (fun δ => Gf ψ i R1 R2 R3 R4 δ x) (nhdsWithin 0 (Set.Ioi 0)) (nhds (ψ x ^ 2 * (∑ k, divT 0 R1 R2 R3 R4 k k (x i) - ∑ k, FT 0 R1 R2 R3 R4 k (x i) ^ 2) / 2))
    --> ⊢ ‖ψ x ^ 2 * (∑ k, divT 0 R1 R2 R3 R4 k k (x i) - ∑ k, FT 0 R1 R2 R3 R4 k (x i) ^ 2) / 2‖ ≤ 16 * (ψ x ^ 2 * ‖x i - R1‖⁻¹) + 2 * (ψ x ^ 2 * ‖x i - R2‖⁻¹) + 16 * (ψ x ^ 2 * ‖x i - R3‖⁻¹) + 2 * (ψ x ^ 2 * ‖x i - R4‖⁻¹) + 495 * ψ x ^ 2
    apply le_of_tendsto hlx.norm
    --> ⊢ ∀ᶠ (c : ℝ) in nhdsWithin 0 (Set.Ioi 0), ‖Gf ψ i R1 R2 R3 R4 c x‖ ≤ …
    refine Filter.eventually_of_mem self_mem_nhdsWithin (fun δ hδ => ?_)
    --> δ : ℝ;  hδ : δ ∈ Set.Ioi 0  ⊢ ‖Gf ψ i R1 R2 R3 R4 δ x‖ ≤ …
    have hδ' : (0:ℝ) < δ := hδ
    exact hbd δ hδ' x hx.1 hx.2.1 hx.2.2.1 hx.2.2.2
  exact ⟨hfint', hfint⟩

lemma nuc_int2 (ψ : (Fin 18 → Space) → ℝ) (hψ : ContDiff ℝ (⊤ : ℕ∞) ψ) (hψc : HasCompactSupport ψ)
    (i : Fin 18) (R1 R2 R3 R4 : Space) :
    Integrable (fun x : Fin 18 → Space => (8 * ‖x i - R1‖⁻¹ + 1 * ‖x i - R2‖⁻¹ + 8 * ‖x i - R3‖⁻¹ + 1 * ‖x i - R4‖⁻¹) * ψ x ^ 2) := …  -- left out, as it's much like another proof

lemma electron_bound2 (ψ : (Fin 18 → Space) → ℝ) (hψ : ContDiff ℝ (⊤ : ℕ∞) ψ) (hψc : HasCompactSupport ψ)
    (i : Fin 18) (R1 R2 R3 R4 : Space) (hd : 2.7 ≤ ‖R1 - R3‖) (hd' : 3.3 ≤ ‖R2 - R4‖) :
    0 ≤ ∫ x : Fin 18 → Space, ((∑ k : Fin 3, (fderiv ℝ ψ x (Pi.single i (EuclideanSpace.single k (1:ℝ))))^2 / 2)
      - (8 * ‖x i - R1‖⁻¹ + 1 * ‖x i - R2‖⁻¹ + 8 * ‖x i - R3‖⁻¹ + 1 * ‖x i - R4‖⁻¹) * ψ x ^ 2
      + 68 * ψ x ^ 2) := by
  obtain ⟨hfint, hfle⟩ := H_limit2 ψ hψ hψc i R1 R2 R3 R4
  --> hfint : Integrable (fun x => ψ x ^ 2 * (∑ k, divT 0 R1 R2 R3 R4 k k (x i) - ∑ k, FT 0 R1 R2 R3 R4 k (x i) ^ 2) / 2) volume
  --> hfle : ∫ (x : Fin 18 → Space), ψ x ^ 2 * (∑ k, divT 0 R1 R2 R3 R4 k k (x i) - ∑ k, FT 0 R1 R2 R3 R4 k (x i) ^ 2) / 2 ≤ ∫ (x : Fin 18 → Space), ∑ k, (fderiv ℝ ψ x) (Pi.single i (EuclideanSpace.single k 1)) ^ 2 / 2
  have hNuc := nuc_int2 ψ hψ hψc i R1 R2 R3 R4
  --> hNuc : Integrable (fun x => (8 * ‖x i - R1‖⁻¹ + 1 * ‖x i - R2‖⁻¹ + 8 * ‖x i - R3‖⁻¹ + 1 * ‖x i - R4‖⁻¹) * ψ x ^ 2) volume
  have hS := int_sq_fun ψ hψ hψc
  --> hS : Integrable (fun x => ψ x ^ 2) volume
  have hpt : ∀ᵐ x : Fin 18 → Space ∂(volume : Measure (Fin 18 → Space)),
      0 ≤ ψ x ^ 2 * ((∑ k : Fin 3, divT 0 R1 R2 R3 R4 k k (x i)) - ∑ k : Fin 3, FT 0 R1 R2 R3 R4 k (x i) ^ 2) / 2
        - (8 * ‖x i - R1‖⁻¹ + 1 * ‖x i - R2‖⁻¹ + 8 * ‖x i - R3‖⁻¹ + 1 * ‖x i - R4‖⁻¹) * ψ x ^ 2 + 68 * ψ x ^ 2 := by
    have hS' : ∀ᵐ x : Fin 18 → Space ∂(volume : Measure (Fin 18 → Space)),
        x i ≠ R1 ∧ x i ≠ R2 ∧ x i ≠ R3 ∧ x i ≠ R4 := by
      filter_upwards [ae_ne_coord i R1, ae_ne_coord i R2, ae_ne_coord i R3, ae_ne_coord i R4] with x h1 h2 h3 h4
      --> x : Fin 18 → Space;  h1 : x i ≠ R1;  h2 : x i ≠ R2;  h3 : x i ≠ R3;  h4 : x i ≠ R4
      exact ⟨h1, h2, h3, h4⟩
    filter_upwards [hS'] with x hx
    --> x : Fin 18 → Space;  hx : x i ≠ R1 ∧ x i ≠ R2 ∧ x i ≠ R3 ∧ x i ≠ R4
    have hr1 : 0 < ‖x i - R1‖ := norm_pos_iff.2 (sub_ne_zero.2 hx.1)
    have hr2 : 0 < ‖x i - R2‖ := norm_pos_iff.2 (sub_ne_zero.2 hx.2.1)
    have hr3 : 0 < ‖x i - R3‖ := norm_pos_iff.2 (sub_ne_zero.2 hx.2.2.1)
    have hr4 : 0 < ‖x i - R4‖ := norm_pos_iff.2 (sub_ne_zero.2 hx.2.2.2)
    have L := L_pointwise (x i) R1 R2 R3 R4 hr1 hr2 hr3 hr4 hd hd'
    --> L : (∑ k, divT 0 R1 R2 R3 R4 k k (x i)) / 2 - (∑ k, FT 0 R1 R2 R3 R4 k (x i) ^ 2) / 2 - (8 / ‖x i - R1‖ + 1 / ‖x i - R2‖ + 8 / ‖x i - R3‖ + 1 / ‖x i - R4‖) ≥ -68
    have e1 : 8 / ‖x i - R1‖ = 8 * ‖x i - R1‖⁻¹ := by rw [div_eq_mul_inv]
    have e2 : 1 / ‖x i - R2‖ = 1 * ‖x i - R2‖⁻¹ := by rw [div_eq_mul_inv, one_mul]
    have e3 : 8 / ‖x i - R3‖ = 8 * ‖x i - R3‖⁻¹ := by rw [div_eq_mul_inv]
    have e4 : 1 / ‖x i - R4‖ = 1 * ‖x i - R4‖⁻¹ := by rw [div_eq_mul_inv, one_mul]
    rw [e1, e2, e3, e4] at L
    --> L : … - (8 * ‖x i - R1‖⁻¹ + 1 * ‖x i - R2‖⁻¹ + 8 * ‖x i - R3‖⁻¹ + 1 * ‖x i - R4‖⁻¹) ≥ -68
    have hP : 0 ≤ ψ x ^ 2 := sq_nonneg _
    have := mul_nonneg hP (show (0:ℝ) ≤ ((∑ k : Fin 3, divT 0 R1 R2 R3 R4 k k (x i)) / 2 - (∑ k : Fin 3, FT 0 R1 R2 R3 R4 k (x i) ^ 2) / 2
        - (8 * ‖x i - R1‖⁻¹ + 1 * ‖x i - R2‖⁻¹ + 8 * ‖x i - R3‖⁻¹ + 1 * ‖x i - R4‖⁻¹) + 68) by linarith)
    --> this : 0 ≤ ψ x ^ 2 * ((∑ k, divT 0 R1 R2 R3 R4 k k (x i)) / 2 - (∑ k, FT 0 R1 R2 R3 R4 k (x i) ^ 2) / 2 - (8 * ‖x i - R1‖⁻¹ + 1 * ‖x i - R2‖⁻¹ + 8 * ‖x i - R3‖⁻¹ + 1 * ‖x i - R4‖⁻¹) + 68)
    nlinarith [this]
  have hnn : 0 ≤ ∫ x : Fin 18 → Space, (ψ x ^ 2 * ((∑ k : Fin 3, divT 0 R1 R2 R3 R4 k k (x i)) - ∑ k : Fin 3, FT 0 R1 R2 R3 R4 k (x i) ^ 2) / 2
        - (8 * ‖x i - R1‖⁻¹ + 1 * ‖x i - R2‖⁻¹ + 8 * ‖x i - R3‖⁻¹ + 1 * ‖x i - R4‖⁻¹) * ψ x ^ 2 + 68 * ψ x ^ 2) :=
    integral_nonneg_of_ae hpt
  have g1 := integral_add (hfint.sub hNuc) (hS.const_mul 68)
  have g2 := integral_sub hfint hNuc
  have g3 : ∫ x : Fin 18 → Space, 68 * ψ x ^ 2 = 68 * ∫ x : Fin 18 → Space, ψ x ^ 2 := integral_const_mul _ _
  simp only [Pi.sub_apply, Pi.add_apply] at g1
  have hsplit : ∫ x : Fin 18 → Space, (ψ x ^ 2 * ((∑ k : Fin 3, divT 0 R1 R2 R3 R4 k k (x i)) - ∑ k : Fin 3, FT 0 R1 R2 R3 R4 k (x i) ^ 2) / 2 - (8 * ‖x i - R1‖⁻¹ + 1 * ‖x i - R2‖⁻¹ + 8 * ‖x i - R3‖⁻¹ + 1 * ‖x i - R4‖⁻¹) * ψ x ^ 2 + 68 * ψ x ^ 2)
      = (∫ x : Fin 18 → Space, ψ x ^ 2 * ((∑ k : Fin 3, divT 0 R1 R2 R3 R4 k k (x i)) - ∑ k : Fin 3, FT 0 R1 R2 R3 R4 k (x i) ^ 2) / 2) - (∫ x : Fin 18 → Space, (8 * ‖x i - R1‖⁻¹ + 1 * ‖x i - R2‖⁻¹ + 8 * ‖x i - R3‖⁻¹ + 1 * ‖x i - R4‖⁻¹) * ψ x ^ 2) + 68 * ∫ x : Fin 18 → Space, ψ x ^ 2 := by
    rw [g1, g2, g3]
  have hK := K_integrable ψ hψ hψc i
  --> hK : Integrable (fun x => ∑ k, (fderiv ℝ ψ x) (Pi.single i (EuclideanSpace.single k 1)) ^ 2 / 2) volume
  have g4 := integral_add (hK.sub hNuc) (hS.const_mul 68)
  have g5 := integral_sub hK hNuc
  --> g5 : ∫ (a : Fin 18 → Space), ∑ k, (fderiv ℝ ψ a) (Pi.single i (EuclideanSpace.single k 1)) ^ 2 / 2 - (8 * ‖a i - R1‖⁻¹ + 1 * ‖a i - R2‖⁻¹ + 8 * ‖a i - R3‖⁻¹ + 1 * ‖a i - R4‖⁻¹) * ψ a ^ 2 = (∫ (a : Fin 18 → Space), ∑ k, (fderiv ℝ ψ a) (Pi.single i (EuclideanSpace.single k 1)) ^ 2 / 2) - ∫ (a : Fin 18 → Space), (8 * ‖a i - R1‖⁻¹ + 1 * ‖a i - R2‖⁻¹ + 8 * ‖a i - R3‖⁻¹ + 1 * ‖a i - R4‖⁻¹) * ψ a ^ 2
  have g6 : ∫ x : Fin 18 → Space, ((∑ k : Fin 3, (fderiv ℝ ψ x (Pi.single i (EuclideanSpace.single k (1:ℝ))))^2 / 2)
      - (8 * ‖x i - R1‖⁻¹ + 1 * ‖x i - R2‖⁻¹ + 8 * ‖x i - R3‖⁻¹ + 1 * ‖x i - R4‖⁻¹) * ψ x ^ 2
      + 68 * ψ x ^ 2)
      = (∫ x : Fin 18 → Space, ∑ k : Fin 3, (fderiv ℝ ψ x (Pi.single i (EuclideanSpace.single k (1:ℝ))))^2 / 2)
        - (∫ x : Fin 18 → Space, (8 * ‖x i - R1‖⁻¹ + 1 * ‖x i - R2‖⁻¹ + 8 * ‖x i - R3‖⁻¹ + 1 * ‖x i - R4‖⁻¹) * ψ x ^ 2)
        + 68 * ∫ x : Fin 18 → Space, ψ x ^ 2 := by
    simp only [Pi.sub_apply, Pi.add_apply] at g4
    rw [g4, g5, g3]
  rw [g6]
  --> ⊢ 0 ≤ ((∫ (x : Fin 18 → Space), …) - ∫ (x : Fin 18 → Space), …) + 68 * ∫ (x : Fin 18 → Space), ψ x ^ 2
  linarith
theorem key_proof2 (ψ : (Fin 18 → Space) → ℝ) (hψ : ContDiff ℝ (⊤ : ℕ∞) ψ) (hψc : HasCompactSupport ψ)
    (R1 R2 R3 R4 : Space) (hd : 2.7 ≤ ‖R1 - R3‖) (hd' : 3.3 ≤ ‖R2 - R4‖) :
    -1224 * ∫ x : Fin 18 → Space, ψ x ^ 2
      ≤ ∫ x : Fin 18 → Space, (kinetic ψ x + potential [(8, R1), (1, R2), (8, R3), (1, R4)] x * ψ x ^ 2) := …  -- left out, as it's much like another proof


lemma hd_geom : (2.7:ℝ) ≤ ‖(!₂[0, 1.3723, 0] : Space) - !₂[0, -1.3723, 0]‖ := by
  rw [EuclideanSpace.norm_eq]
  --> ⊢ 2.7 ≤ √(∑ i, ‖(!₂[0, 1.3723, 0] - !₂[0, -1.3723, 0]).ofLp i‖ ^ 2)
  apply Real.le_sqrt_of_sq_le
  --> ⊢ 2.7 ^ 2 ≤ ∑ i, ‖(!₂[0, 1.3723, 0] - !₂[0, -1.3723, 0]).ofLp i‖ ^ 2
  simp [Fin.sum_univ_three, Matrix.cons_val_zero, Matrix.cons_val_one, Matrix.head_cons, Matrix.cons_val_two]
  --> ⊢ 2.7 ^ 2 ≤ (1.3723 + 1.3723) ^ 2
  norm_num

lemma hd_geom0 : (3.3:ℝ) ≤ ‖(!₂[0, 1.6879, 1.7899] : Space) - !₂[0, -1.6879, 1.7899]‖ := by
  rw [EuclideanSpace.norm_eq]
  --> ⊢ 3.3 ≤ √(∑ i, ‖(!₂[0, 1.6879, 1.7899] - !₂[0, -1.6879, 1.7899]).ofLp i‖ ^ 2)
  apply Real.le_sqrt_of_sq_le
  --> ⊢ 3.3 ^ 2 ≤ ∑ i, ‖(!₂[0, 1.6879, 1.7899] - !₂[0, -1.6879, 1.7899]).ofLp i‖ ^ 2
  simp [Fin.sum_univ_three, Matrix.cons_val_zero, Matrix.cons_val_one, Matrix.head_cons, Matrix.cons_val_two]
  --> ⊢ 3.3 ^ 2 ≤ (1.6879 + 1.6879) ^ 2
  norm_num

lemma hd_geom60 : (3.3:ℝ) ≤ ‖(!₂[0.8949, 1.6879, 1.5501] : Space) - !₂[-0.8949, -1.6879, 1.5501]‖ := by
  rw [EuclideanSpace.norm_eq]
  --> ⊢ 3.3 ≤ √(∑ i, ‖(!₂[0.8949, 1.6879, 1.5501] - !₂[-0.8949, -1.6879, 1.5501]).ofLp i‖ ^ 2)
  apply Real.le_sqrt_of_sq_le
  --> ⊢ 3.3 ^ 2 ≤ ∑ i, ‖(!₂[0.8949, 1.6879, 1.5501] - !₂[-0.8949, -1.6879, 1.5501]).ofLp i‖ ^ 2
  simp [Fin.sum_univ_three, Matrix.cons_val_zero, Matrix.cons_val_one, Matrix.head_cons, Matrix.cons_val_two]
  --> ⊢ 3.3 ^ 2 ≤ (0.8949 + 0.8949) ^ 2 + (1.6879 + 1.6879) ^ 2
  norm_num

lemma hd_geom120 : (3.3:ℝ) ≤ ‖(!₂[1.5501, 1.6879, 0.8949] : Space) - !₂[-1.5501, -1.6879, 0.8949]‖ := …  -- left out, as it's much like another proof

lemma hd_geom180 : (3.3:ℝ) ≤ ‖(!₂[1.7899, 1.6879, 0] : Space) - !₂[-1.7899, -1.6879, 0]‖ := by
  rw [EuclideanSpace.norm_eq]
  --> ⊢ 3.3 ≤ √(∑ i, ‖(!₂[1.7899, 1.6879, 0] - !₂[-1.7899, -1.6879, 0]).ofLp i‖ ^ 2)
  apply Real.le_sqrt_of_sq_le
  --> ⊢ 3.3 ^ 2 ≤ ∑ i, ‖(!₂[1.7899, 1.6879, 0] - !₂[-1.7899, -1.6879, 0]).ofLp i‖ ^ 2
  simp [Fin.sum_univ_three, Matrix.cons_val_zero, Matrix.cons_val_one, Matrix.head_cons, Matrix.cons_val_two]
  --> ⊢ 3.3 ^ 2 ≤ (1.7899 + 1.7899) ^ 2 + (1.6879 + 1.6879) ^ 2
  norm_num


theorem geom_energy2 (R1 R2 R3 R4 : Space) (hd : 2.7 ≤ ‖R1 - R3‖) (hd' : 3.3 ≤ ‖R2 - R4‖) :
    EnergyAtLeast 18 9 [(8, R1), (1, R2), (8, R3), (1, R4)]
      (-1224 - nuclearRepulsion [(8, R1), (1, R2), (8, R3), (1, R4)]) := …  -- left out, as it's much like another proof


lemma norm_le_of_sq (v : Space) (U : ℝ) (hU : 0 ≤ U) (h : ∑ i : Fin 3, (v i) ^ 2 ≤ U ^ 2) : ‖v‖ ≤ U := by
  rw [EuclideanSpace.norm_eq]
  --> ⊢ √(∑ i, ‖v.ofLp i‖ ^ 2) ≤ U
  apply Real.sqrt_le_iff.mpr
  --> ⊢ 0 ≤ U ∧ ∑ i, ‖v.ofLp i‖ ^ 2 ≤ U ^ 2
  refine ⟨hU, ?_⟩
  --> ⊢ ∑ i, ‖v.ofLp i‖ ^ 2 ≤ U ^ 2
  simpa [Real.norm_eq_abs, sq_abs] using h

lemma energy_mono (N up : ℕ) (L : List (ℝ × Space)) (E E' : ℝ) (h : EnergyAtLeast N up L E) (hE : E' ≤ E) :
    EnergyAtLeast N up L E' := by
  intro ψ hψ hψc ha
  --> ψ : (Fin N → Space) → ℝ;  hψ : ContDiff ℝ (↑⊤) ψ;  hψc : HasCompactSupport ψ
  --> ha : ∀ (i j : Fin N), i ≠ j → (↑i < up ↔ ↑j < up) → ∀ (x : Fin N → Space), ψ (x ∘ ⇑(Equiv.swap i j)) = -ψ x
  --> ⊢ E' * ∫ (x : Fin N → Space), ψ x ^ 2 ≤ ∫ (x : Fin N → Space), kinetic ψ x + potential L x * ψ x ^ 2
  have := h ψ hψ hψc ha
  --> this : E * ∫ (x : Fin N → Space), ψ x ^ 2 ≤ ∫ (x : Fin N → Space), kinetic ψ x + potential L x * ψ x ^ 2
  have hS : 0 ≤ ∫ x, ψ x ^ 2 := integral_nonneg fun x => sq_nonneg _
  nlinarith


lemma norm_ge_one_of_sq (v : Space) (h : ∑ i : Fin 3, (v i) ^ 2 ≥ 1) : 1 ≤ ‖v‖ := by
  rw [EuclideanSpace.norm_eq]
  --> ⊢ 1 ≤ √(∑ i, ‖v.ofLp i‖ ^ 2)
  apply Real.le_sqrt_of_sq_le
  --> ⊢ 1 ^ 2 ≤ ∑ i, ‖v.ofLp i‖ ^ 2
  simpa [Real.norm_eq_abs, sq_abs] using h

lemma V_lb_gen (R1 R2 R3 R4 : Space) (u12 u13 u14 u23 u24 u34 : ℝ)
    (h12 : ‖R1 - R2‖ ≤ u12) (h13 : ‖R1 - R3‖ ≤ u13) (h14 : ‖R1 - R4‖ ≤ u14)
    (h23 : ‖R2 - R3‖ ≤ u23) (h24 : ‖R2 - R4‖ ≤ u24) (h34 : ‖R3 - R4‖ ≤ u34)
    (l12 : 1 ≤ ‖R1 - R2‖) (l13 : 1 ≤ ‖R1 - R3‖) (l14 : 1 ≤ ‖R1 - R4‖)
    (l23 : 1 ≤ ‖R2 - R3‖) (l24 : 1 ≤ ‖R2 - R4‖) (l34 : 1 ≤ ‖R3 - R4‖) :
    8 * 1 / u12 + 8 * 8 / u13 + 8 * 1 / u14 + 1 * 8 / u23 + 1 * 1 / u24 + 8 * 1 / u34
      ≤ nuclearRepulsion [(8, R1), (1, R2), (8, R3), (1, R4)] := by
  simp only [nuclearRepulsion, List.map_cons, List.map_nil, List.sum_cons, List.sum_nil, add_zero]
  --> ⊢ … ≤ 8 * 1 / ‖R1 - R2‖ + (8 * 8 / ‖R1 - R3‖ + 8 * 1 / ‖R1 - R4‖) + (1 * 8 / ‖R2 - R3‖ + 1 * 1 / ‖R2 - R4‖ + 8 * 1 / ‖R3 - R4‖)
  have t12 : (8:ℝ) * 1 / u12 ≤ 8 * 1 / ‖R1 - R2‖ := div_le_div_of_nonneg_left (by norm_num) (by linarith) h12
  have t13 : (8:ℝ) * 8 / u13 ≤ 8 * 8 / ‖R1 - R3‖ := div_le_div_of_nonneg_left (by norm_num) (by linarith) h13
  have t14 : (8:ℝ) * 1 / u14 ≤ 8 * 1 / ‖R1 - R4‖ := div_le_div_of_nonneg_left (by norm_num) (by linarith) h14
  have t23 : (1:ℝ) * 8 / u23 ≤ 1 * 8 / ‖R2 - R3‖ := div_le_div_of_nonneg_left (by norm_num) (by linarith) h23
  have t24 : (1:ℝ) * 1 / u24 ≤ 1 * 1 / ‖R2 - R4‖ := div_le_div_of_nonneg_left (by norm_num) (by linarith) h24
  have t34 : (8:ℝ) * 1 / u34 ≤ 8 * 1 / ‖R3 - R4‖ := div_le_div_of_nonneg_left (by norm_num) (by linarith) h34
  linarith

lemma energy_of_geom (R1 R2 R3 R4 : Space) (hd : 2.7 ≤ ‖R1 - R3‖) (hd' : 3.3 ≤ ‖R2 - R4‖) :
    EnergyAtLeast 18 9 [(8, R1), (1, R2), (8, R3), (1, R4)] (-1224) := by
  intro ψ hψ hψc ha
  --> ψ : (Fin 18 → Space) → ℝ;  hψ : ContDiff ℝ (↑⊤) ψ;  hψc : HasCompactSupport ψ
  --> ha : ∀ (i j : Fin 18), i ≠ j → (↑i < 9 ↔ ↑j < 9) → ∀ (x : Fin 18 → Space), ψ (x ∘ ⇑(Equiv.swap i j)) = -ψ x
  --> ⊢ -1224 * ∫ (x : Fin 18 → Space), ψ x ^ 2 ≤ ∫ (x : Fin 18 → Space), kinetic ψ x + potential … x * ψ x ^ 2
  exact key_proof2 ψ hψ hψc R1 R2 R3 R4 hd hd'

lemma V_lb0 : (36.8:ℝ) ≤ nuclearRepulsion [(8, !₂[0, 1.3723, 0]), (1, !₂[0, 1.6879, 1.7899]), (8, !₂[0, -1.3723, 0]), (1, !₂[0, -1.6879, 1.7899])] := by
  have h := V_lb_gen (!₂[0, 1.3723, 0]) (!₂[0, 1.6879, 1.7899]) (!₂[0, -1.3723, 0]) (!₂[0, -1.6879, 1.7899]) 1.8177 2.7447 3.5454 3.5454 3.3759 1.8177
    (by apply norm_le_of_sq _ _ (by norm_num); simp [Fin.sum_univ_three, Matrix.cons_val_zero, Matrix.cons_val_one, Matrix.head_cons, Matrix.cons_val_two]; /-> ⊢ (1.3723 - 1.6879) ^ 2 + 1.7899 ^ 2 ≤ 1.8177 ^ 2 -/ norm_num)
    (by apply norm_le_of_sq _ _ (by norm_num); simp [Fin.sum_univ_three, Matrix.cons_val_zero, Matrix.cons_val_one, Matrix.head_cons, Matrix.cons_val_two]; /-> ⊢ (1.3723 + 1.3723) ^ 2 ≤ 2.7447 ^ 2 -/ norm_num)
    (by apply norm_le_of_sq _ _ (by norm_num); simp [Fin.sum_univ_three, Matrix.cons_val_zero, Matrix.cons_val_one, Matrix.head_cons, Matrix.cons_val_two]; /-> ⊢ (1.3723 + 1.6879) ^ 2 + 1.7899 ^ 2 ≤ 3.5454 ^ 2 -/ norm_num)
    (by apply norm_le_of_sq _ _ (by norm_num); simp [Fin.sum_univ_three, Matrix.cons_val_zero, Matrix.cons_val_one, Matrix.head_cons, Matrix.cons_val_two]; /-> ⊢ (1.6879 + 1.3723) ^ 2 + 1.7899 ^ 2 ≤ 3.5454 ^ 2 -/ norm_num)
    (by apply norm_le_of_sq _ _ (by norm_num); simp [Fin.sum_univ_three, Matrix.cons_val_zero, Matrix.cons_val_one, Matrix.head_cons, Matrix.cons_val_two]; /-> ⊢ (1.6879 + 1.6879) ^ 2 ≤ 3.3759 ^ 2 -/ norm_num)
    (by apply norm_le_of_sq _ _ (by norm_num); simp [Fin.sum_univ_three, Matrix.cons_val_zero, Matrix.cons_val_one, Matrix.head_cons, Matrix.cons_val_two]; /-> ⊢ (-1.3723 + 1.6879) ^ 2 + 1.7899 ^ 2 ≤ 1.8177 ^ 2 -/ norm_num)
    (by apply norm_ge_one_of_sq; simp [Fin.sum_univ_three, Matrix.cons_val_zero, Matrix.cons_val_one, Matrix.head_cons, Matrix.cons_val_two]; /-> ⊢ 1 ≤ (1.3723 - 1.6879) ^ 2 + 1.7899 ^ 2 -/ norm_num)
    (by apply norm_ge_one_of_sq; simp [Fin.sum_univ_three, Matrix.cons_val_zero, Matrix.cons_val_one, Matrix.head_cons, Matrix.cons_val_two]; /-> ⊢ 1 ≤ |1.3723 + 1.3723| -/ norm_num)
    (by apply norm_ge_one_of_sq; simp [Fin.sum_univ_three, Matrix.cons_val_zero, Matrix.cons_val_one, Matrix.head_cons, Matrix.cons_val_two]; /-> ⊢ 1 ≤ (1.3723 + 1.6879) ^ 2 + 1.7899 ^ 2 -/ norm_num)
    (by apply norm_ge_one_of_sq; simp [Fin.sum_univ_three, Matrix.cons_val_zero, Matrix.cons_val_one, Matrix.head_cons, Matrix.cons_val_two]; /-> ⊢ 1 ≤ (1.6879 + 1.3723) ^ 2 + 1.7899 ^ 2 -/ norm_num)
    (by apply norm_ge_one_of_sq; simp [Fin.sum_univ_three, Matrix.cons_val_zero, Matrix.cons_val_one, Matrix.head_cons, Matrix.cons_val_two]; /-> ⊢ 1 ≤ |1.6879 + 1.6879| -/ norm_num)
    (by apply norm_ge_one_of_sq; simp [Fin.sum_univ_three, Matrix.cons_val_zero, Matrix.cons_val_one, Matrix.head_cons, Matrix.cons_val_two]; /-> ⊢ 1 ≤ (-1.3723 + 1.6879) ^ 2 + 1.7899 ^ 2 -/ norm_num)
  --> h : 8 * 1 / 1.8177 + 8 * 8 / 2.7447 + 8 * 1 / 3.5454 + 1 * 8 / 3.5454 + 1 * 1 / 3.3759 + 8 * 1 / 1.8177 ≤ nuclearRepulsion [(8, !₂[0, 1.3723, 0]), (1, !₂[0, 1.6879, 1.7899]), (8, !₂[0, -1.3723, 0]), (1, !₂[0, -1.6879, 1.7899])]
  norm_num at h
  --> h : 408363526263230000 / 11058039671330421 ≤ nuclearRepulsion [(8, !₂[0, 13723 / 10000, 0]), (1, !₂[0, 16879 / 10000, 17899 / 10000]), (8, !₂[0, -(13723 / 10000), 0]), (1, !₂[0, -(16879 / 10000), 17899 / 10000])]
  linarith

lemma V_lb60 : (36.8:ℝ) ≤ nuclearRepulsion [(8, !₂[0, 1.3723, 0]), (1, !₂[0.8949, 1.6879, 1.5501]), (8, !₂[0, -1.3723, 0]), (1, !₂[-0.8949, -1.6879, 1.5501])] := by
  have h := V_lb_gen (!₂[0, 1.3723, 0]) (!₂[0.8949, 1.6879, 1.5501]) (!₂[0, -1.3723, 0]) (!₂[-0.8949, -1.6879, 1.5501]) 1.8176 2.7447 3.5454 3.5454 3.8211 1.8176
    (by apply norm_le_of_sq _ _ (by norm_num); simp [Fin.sum_univ_three, Matrix.cons_val_zero, Matrix.cons_val_one, Matrix.head_cons, Matrix.cons_val_two]; /-> ⊢ 0.8949 ^ 2 + (1.3723 - 1.6879) ^ 2 + 1.5501 ^ 2 ≤ 1.8176 ^ 2 -/ norm_num)
    (by apply norm_le_of_sq _ _ (by norm_num); simp [Fin.sum_univ_three, Matrix.cons_val_zero, Matrix.cons_val_one, Matrix.head_cons, Matrix.cons_val_two]; norm_num)
    (by apply norm_le_of_sq _ _ (by norm_num); simp [Fin.sum_univ_three, Matrix.cons_val_zero, Matrix.cons_val_one, Matrix.head_cons, Matrix.cons_val_two]; /-> ⊢ 0.8949 ^ 2 + (1.3723 + 1.6879) ^ 2 + 1.5501 ^ 2 ≤ 3.5454 ^ 2 -/ norm_num)
    (by apply norm_le_of_sq _ _ (by norm_num); simp [Fin.sum_univ_three, Matrix.cons_val_zero, Matrix.cons_val_one, Matrix.head_cons, Matrix.cons_val_two]; /-> ⊢ 0.8949 ^ 2 + (1.6879 + 1.3723) ^ 2 + 1.5501 ^ 2 ≤ 3.5454 ^ 2 -/ norm_num)
    (by apply norm_le_of_sq _ _ (by norm_num); simp [Fin.sum_univ_three, Matrix.cons_val_zero, Matrix.cons_val_one, Matrix.head_cons, Matrix.cons_val_two]; /-> ⊢ (0.8949 + 0.8949) ^ 2 + (1.6879 + 1.6879) ^ 2 ≤ 3.8211 ^ 2 -/ norm_num)
    (by apply norm_le_of_sq _ _ (by norm_num); simp [Fin.sum_univ_three, Matrix.cons_val_zero, Matrix.cons_val_one, Matrix.head_cons, Matrix.cons_val_two]; /-> ⊢ 0.8949 ^ 2 + (-1.3723 + 1.6879) ^ 2 + 1.5501 ^ 2 ≤ 1.8176 ^ 2 -/ norm_num)
    (by apply norm_ge_one_of_sq; simp [Fin.sum_univ_three, Matrix.cons_val_zero, Matrix.cons_val_one, Matrix.head_cons, Matrix.cons_val_two]; /-> ⊢ 1 ≤ 0.8949 ^ 2 + (1.3723 - 1.6879) ^ 2 + 1.5501 ^ 2 -/ norm_num)
    (by apply norm_ge_one_of_sq; simp [Fin.sum_univ_three, Matrix.cons_val_zero, Matrix.cons_val_one, Matrix.head_cons, Matrix.cons_val_two]; norm_num)
    (by apply norm_ge_one_of_sq; simp [Fin.sum_univ_three, Matrix.cons_val_zero, Matrix.cons_val_one, Matrix.head_cons, Matrix.cons_val_two]; /-> ⊢ 1 ≤ 0.8949 ^ 2 + (1.3723 + 1.6879) ^ 2 + 1.5501 ^ 2 -/ norm_num)
    (by apply norm_ge_one_of_sq; simp [Fin.sum_univ_three, Matrix.cons_val_zero, Matrix.cons_val_one, Matrix.head_cons, Matrix.cons_val_two]; /-> ⊢ 1 ≤ 0.8949 ^ 2 + (1.6879 + 1.3723) ^ 2 + 1.5501 ^ 2 -/ norm_num)
    (by apply norm_ge_one_of_sq; simp [Fin.sum_univ_three, Matrix.cons_val_zero, Matrix.cons_val_one, Matrix.head_cons, Matrix.cons_val_two]; /-> ⊢ 1 ≤ (0.8949 + 0.8949) ^ 2 + (1.6879 + 1.6879) ^ 2 -/ norm_num)
    (by apply norm_ge_one_of_sq; simp [Fin.sum_univ_three, Matrix.cons_val_zero, Matrix.cons_val_one, Matrix.head_cons, Matrix.cons_val_two]; /-> ⊢ 1 ≤ 0.8949 ^ 2 + (-1.3723 + 1.6879) ^ 2 + 1.5501 ^ 2 -/ norm_num)
  --> h : 8 * 1 / 1.8176 + 8 * 8 / 2.7447 + 8 * 1 / 3.5454 + 1 * 8 / 3.5454 + 1 * 1 / 3.8211 + 8 * 1 / 1.8176 ≤ nuclearRepulsion [(8, !₂[0, 1.3723, 0]), (1, !₂[0.8949, 1.6879, 1.5501]), (8, !₂[0, -1.3723, 0]), (1, !₂[-0.8949, -1.6879, 1.5501])]
  norm_num at h
  --> h : 5411314892751875 / 146667662265621 ≤ nuclearRepulsion [(8, !₂[0, 13723 / 10000, 0]), (1, !₂[8949 / 10000, 16879 / 10000, 15501 / 10000]), (8, !₂[0, -(13723 / 10000), 0]), (1, !₂[-(8949 / 10000), -(16879 / 10000), 15501 / 10000])]
  linarith

lemma V_lb120 : (36.8:ℝ) ≤ nuclearRepulsion [(8, !₂[0, 1.3723, 0]), (1, !₂[1.5501, 1.6879, 0.8949]), (8, !₂[0, -1.3723, 0]), (1, !₂[-1.5501, -1.6879, 0.8949])] := …  -- left out, as it's much like another proof

lemma V_lb180 : (36.8:ℝ) ≤ nuclearRepulsion [(8, !₂[0, 1.3723, 0]), (1, !₂[1.7899, 1.6879, 0]), (8, !₂[0, -1.3723, 0]), (1, !₂[-1.7899, -1.6879, 0])] := by
  have h := V_lb_gen (!₂[0, 1.3723, 0]) (!₂[1.7899, 1.6879, 0]) (!₂[0, -1.3723, 0]) (!₂[-1.7899, -1.6879, 0]) 1.8177 2.7447 3.5454 3.5454 4.9206 1.8177
    (by apply norm_le_of_sq _ _ (by norm_num); simp [Fin.sum_univ_three, Matrix.cons_val_zero, Matrix.cons_val_one, Matrix.head_cons, Matrix.cons_val_two]; /-> ⊢ 1.7899 ^ 2 + (1.3723 - 1.6879) ^ 2 ≤ 1.8177 ^ 2 -/ norm_num)
    (by apply norm_le_of_sq _ _ (by norm_num); simp [Fin.sum_univ_three, Matrix.cons_val_zero, Matrix.cons_val_one, Matrix.head_cons, Matrix.cons_val_two]; norm_num)
    (by apply norm_le_of_sq _ _ (by norm_num); simp [Fin.sum_univ_three, Matrix.cons_val_zero, Matrix.cons_val_one, Matrix.head_cons, Matrix.cons_val_two]; /-> ⊢ 1.7899 ^ 2 + (1.3723 + 1.6879) ^ 2 ≤ 3.5454 ^ 2 -/ norm_num)
    (by apply norm_le_of_sq _ _ (by norm_num); simp [Fin.sum_univ_three, Matrix.cons_val_zero, Matrix.cons_val_one, Matrix.head_cons, Matrix.cons_val_two]; /-> ⊢ 1.7899 ^ 2 + (1.6879 + 1.3723) ^ 2 ≤ 3.5454 ^ 2 -/ norm_num)
    (by apply norm_le_of_sq _ _ (by norm_num); simp [Fin.sum_univ_three, Matrix.cons_val_zero, Matrix.cons_val_one, Matrix.head_cons, Matrix.cons_val_two]; /-> ⊢ (1.7899 + 1.7899) ^ 2 + (1.6879 + 1.6879) ^ 2 ≤ 4.9206 ^ 2 -/ norm_num)
    (by apply norm_le_of_sq _ _ (by norm_num); simp [Fin.sum_univ_three, Matrix.cons_val_zero, Matrix.cons_val_one, Matrix.head_cons, Matrix.cons_val_two]; /-> ⊢ 1.7899 ^ 2 + (-1.3723 + 1.6879) ^ 2 ≤ 1.8177 ^ 2 -/ norm_num)
    (by apply norm_ge_one_of_sq; simp [Fin.sum_univ_three, Matrix.cons_val_zero, Matrix.cons_val_one, Matrix.head_cons, Matrix.cons_val_two]; /-> ⊢ 1 ≤ 1.7899 ^ 2 + (1.3723 - 1.6879) ^ 2 -/ norm_num)
    (by apply norm_ge_one_of_sq; simp [Fin.sum_univ_three, Matrix.cons_val_zero, Matrix.cons_val_one, Matrix.head_cons, Matrix.cons_val_two]; norm_num)
    (by apply norm_ge_one_of_sq; simp [Fin.sum_univ_three, Matrix.cons_val_zero, Matrix.cons_val_one, Matrix.head_cons, Matrix.cons_val_two]; /-> ⊢ 1 ≤ 1.7899 ^ 2 + (1.3723 + 1.6879) ^ 2 -/ norm_num)
    (by apply norm_ge_one_of_sq; simp [Fin.sum_univ_three, Matrix.cons_val_zero, Matrix.cons_val_one, Matrix.head_cons, Matrix.cons_val_two]; /-> ⊢ 1 ≤ 1.7899 ^ 2 + (1.6879 + 1.3723) ^ 2 -/ norm_num)
    (by apply norm_ge_one_of_sq; simp [Fin.sum_univ_three, Matrix.cons_val_zero, Matrix.cons_val_one, Matrix.head_cons, Matrix.cons_val_two]; /-> ⊢ 1 ≤ (1.7899 + 1.7899) ^ 2 + (1.6879 + 1.6879) ^ 2 -/ norm_num)
    (by apply norm_ge_one_of_sq; simp [Fin.sum_univ_three, Matrix.cons_val_zero, Matrix.cons_val_one, Matrix.head_cons, Matrix.cons_val_two]; /-> ⊢ 1 ≤ 1.7899 ^ 2 + (-1.3723 + 1.6879) ^ 2 -/ norm_num)
  --> h : 8 * 1 / 1.8177 + 8 * 8 / 2.7447 + 8 * 1 / 3.5454 + 1 * 8 / 3.5454 + 1 * 1 / 4.9206 + 8 * 1 / 1.8177 ≤ nuclearRepulsion [(8, !₂[0, 1.3723, 0]), (1, !₂[1.7899, 1.6879, 0]), (8, !₂[0, -1.3723, 0]), (1, !₂[-1.7899, -1.6879, 0])]
  norm_num at h
  --> h : 98953058182925000 / 2686305380626819 ≤ nuclearRepulsion [(8, !₂[0, 13723 / 10000, 0]), (1, !₂[17899 / 10000, 16879 / 10000, 0]), (8, !₂[0, -(13723 / 10000), 0]), (1, !₂[-(17899 / 10000), -(16879 / 10000), 0])]
  linarith

theorem main : Facts → Claim (-1187.2) := by
  intro _
  --> a✝ : Facts
  refine ⟨fun _ => -1187.2, ?_, ?_⟩
  --> ⊢ ∀ (k : Fin 4), TotalEnergyAtLeast 18 9 (geometries k) ((fun x => -1187.2) k)
  · intro k
    --> k : Fin 4
    unfold TotalEnergyAtLeast
    --> ⊢ EnergyAtLeast 18 9 (geometries k) ((fun x => -1187.2) k - nuclearRepulsion (geometries k))
    fin_cases k
    --> ⊢ EnergyAtLeast 18 9 (geometries ((fun i => i) ⟨0, ⋯⟩)) ((fun x => -1187.2) ((fun i => i) ⟨0, ⋯⟩) - nuclearRepulsion (geometries ((fun i => i) ⟨0, ⋯⟩)))
    · refine energy_mono _ _ _ _ _ (energy_of_geom _ _ _ _ hd_geom hd_geom0) ?_
      --> ⊢ (fun x => -1187.2) ((fun i => i) ⟨0, ⋯⟩) - nuclearRepulsion (geometries ((fun i => i) ⟨0, ⋯⟩)) ≤ -1224
      show -1187.2 - nuclearRepulsion [(8, !₂[0, 1.3723, 0]), (1, !₂[0, 1.6879, 1.7899]), (8, !₂[0, -1.3723, 0]), (1, !₂[0, -1.6879, 1.7899])] ≤ -1224
      linarith [V_lb0]
    --> ⊢ EnergyAtLeast 18 9 (geometries ((fun i => i) ⟨1, ⋯⟩)) ((fun x => -1187.2) ((fun i => i) ⟨1, ⋯⟩) - nuclearRepulsion (geometries ((fun i => i) ⟨1, ⋯⟩)))
    · refine energy_mono _ _ _ _ _ (energy_of_geom _ _ _ _ hd_geom hd_geom60) ?_
      --> ⊢ (fun x => -1187.2) ((fun i => i) ⟨1, ⋯⟩) - nuclearRepulsion (geometries ((fun i => i) ⟨1, ⋯⟩)) ≤ -1224
      show -1187.2 - nuclearRepulsion [(8, !₂[0, 1.3723, 0]), (1, !₂[0.8949, 1.6879, 1.5501]), (8, !₂[0, -1.3723, 0]), (1, !₂[-0.8949, -1.6879, 1.5501])] ≤ -1224
      linarith [V_lb60]
    --> ⊢ EnergyAtLeast 18 9 (geometries ((fun i => i) ⟨2, ⋯⟩)) ((fun x => -1187.2) ((fun i => i) ⟨2, ⋯⟩) - nuclearRepulsion (geometries ((fun i => i) ⟨2, ⋯⟩)))
    · refine energy_mono _ _ _ _ _ (energy_of_geom _ _ _ _ hd_geom hd_geom120) ?_
      --> ⊢ (fun x => -1187.2) ((fun i => i) ⟨2, ⋯⟩) - nuclearRepulsion (geometries ((fun i => i) ⟨2, ⋯⟩)) ≤ -1224
      show -1187.2 - nuclearRepulsion [(8, !₂[0, 1.3723, 0]), (1, !₂[1.5501, 1.6879, 0.8949]), (8, !₂[0, -1.3723, 0]), (1, !₂[-1.5501, -1.6879, 0.8949])] ≤ -1224
      linarith [V_lb120]
    --> ⊢ EnergyAtLeast 18 9 (geometries ((fun i => i) ⟨3, ⋯⟩)) ((fun x => -1187.2) ((fun i => i) ⟨3, ⋯⟩) - nuclearRepulsion (geometries ((fun i => i) ⟨3, ⋯⟩)))
    · refine energy_mono _ _ _ _ _ (energy_of_geom _ _ _ _ hd_geom hd_geom180) ?_
      --> ⊢ (fun x => -1187.2) ((fun i => i) ⟨3, ⋯⟩) - nuclearRepulsion (geometries ((fun i => i) ⟨3, ⋯⟩)) ≤ -1224
      show -1187.2 - nuclearRepulsion [(8, !₂[0, 1.3723, 0]), (1, !₂[1.7899, 1.6879, 0]), (8, !₂[0, -1.3723, 0]), (1, !₂[-1.7899, -1.6879, 0])] ≤ -1224
      linarith [V_lb180]
  --> ⊢ -1187.2 ≤ (∑ k, (fun x => -1187.2) k) / 4
  · norm_num [Fin.sum_univ_four]
```
